# Energy of the complex He·Be: bounds proved in Lean

## Problem

I want rigorous lower and upper bounds on the ground-state energy of the complex He·Be, in hartree. It has 6 electrons, whose total spin is free. The Hamiltonian is the nonrelativistic Coulomb one, with fixed point nuclei, and the energy includes their repulsion. The Lean file below gives their positions in bohr.

## Result

The exact value is between -17.603874 and -17.568017. The bounds differ by 0.2% of the size of the lower one.

## The claim in Lean 4

```lean
import Mathlib

open MeasureTheory

abbrev Space := EuclideanSpace ℝ (Fin 3)

/-- `N` quantum particles: their masses, their potential energy, and a condition on their wave function. -/
structure Particles (N : ℕ) where
  mass : Fin N → ℝ
  potential : (Fin N → Space) → ℝ
  Allowed : ((Fin N → Space) → ℝ) → Prop

def Particles.IsState {N : ℕ} (S : Particles N) (ψ : (Fin N → Space) → ℝ) : Prop :=
  ContDiff ℝ (⊤ : ℕ∞) ψ ∧ HasCompactSupport ψ ∧ S.Allowed ψ ∧ ∫ x, ψ x ^ 2 = 1

noncomputable def kinetic {N : ℕ} (mass : Fin N → ℝ) (ψ : (Fin N → Space) → ℝ)
    (x : Fin N → Space) : ℝ :=
  ∑ i, ∑ k, fderiv ℝ ψ x (Pi.single i (EuclideanSpace.single k 1)) ^ 2 / (2 * mass i)

noncomputable def Particles.energy {N : ℕ} (S : Particles N) (ψ : (Fin N → Space) → ℝ) : ℝ :=
  ∫ x, (kinetic S.mass ψ x + S.potential x * ψ x ^ 2)

noncomputable def Particles.groundEnergy {N : ℕ} (S : Particles N) : ℝ :=
  sInf (S.energy '' {ψ | S.IsState ψ})

/-- The Pauli principle for electrons, of which the first `up` have spin up and the rest spin down. -/
def Pauli {N : ℕ} (up : ℕ) (ψ : (Fin N → Space) → ℝ) : Prop :=
  ∀ i j : Fin N, i ≠ j → (i.val < up ↔ j.val < up) → ∀ x, ψ (x ∘ Equiv.swap i j) = -ψ x

/-- The Coulomb energy of electrons at `x`, among nuclei given as (charge, position). -/
noncomputable def coulomb {N : ℕ} (nuclei : List (ℝ × Space)) (x : Fin N → Space) : ℝ :=
  ∑ i, ((∑ j ∈ Finset.Iio i, 1 / ‖x i - x j‖) - (nuclei.map fun n => n.1 / ‖x i - n.2‖).sum)

/-- The Coulomb repulsion of the nuclei, with each pair counted once. -/
noncomputable def nuclearRepulsion : List (ℝ × Space) → ℝ
  | [] => 0
  | n :: rest => (rest.map fun m => n.1 * m.1 / ‖n.2 - m.2‖).sum + nuclearRepulsion rest

/-- `N` electrons, `up` of them with spin up, among fixed nuclei. -/
noncomputable def molecule (N up : ℕ) (nuclei : List (ℝ × Space)) : Particles N where
  mass _ := 1
  potential x := coulomb nuclei x + nuclearRepulsion nuclei
  Allowed := Pauli up

/-- The same particles, with a further condition on their wave function. -/
def Particles.restrict {N : ℕ} (S : Particles N) (P : ((Fin N → Space) → ℝ) → Prop) : Particles N :=
  { S with Allowed := fun ψ => S.Allowed ψ ∧ P ψ }

/-- The same particles, with `V` added to their potential energy. -/
def Particles.perturb {N : ℕ} (S : Particles N) (V : (Fin N → Space) → ℝ) : Particles N :=
  { S with potential := fun x => S.potential x + V x }

/-- The energy levels, by the min-max principle. They are counted from 0, with multiplicity. -/
noncomputable def Particles.level {N : ℕ} (S : Particles N) (k : ℕ) : ℝ :=
  sInf {E | ∃ ψ : Fin (k + 1) → (Fin N → Space) → ℝ, ∀ c : Fin (k + 1) → ℝ, ∑ a, c a ^ 2 = 1 →
    S.IsState (∑ a, c a • ψ a) ∧ S.energy (∑ a, c a • ψ a) ≤ E}

noncomputable def mean {N : ℕ} (f ψ : (Fin N → Space) → ℝ) : ℝ :=
  ∫ x, f x * ψ x ^ 2

/-- The value of `A` in the ground state, or its least value if there are several: the lower limit of
`A ψ` as the energy of `ψ` tends to the lowest. -/
noncomputable def Particles.groundValue {N : ℕ} (S : Particles N) (A : ((Fin N → Space) → ℝ) → ℝ) : ℝ :=
  sSup {a | ∃ ε > 0, ∀ ψ, S.IsState ψ → S.energy ψ ≤ S.groundEnergy + ε → a ≤ A ψ}

noncomputable def nuclei : List (ℝ × Space) :=
  [(2, !₂[0, 0, -5.286]), (4, !₂[0, 0, 2.643])]

noncomputable def quantity : ℝ :=
  (molecule 6 3 nuclei).groundEnergy

def Claim (bound : ℝ) : Prop :=
  bound ≤ quantity
```

## Numerical facts

These assertions were checked in ball arithmetic. The proof assumes them, as the proposition `Facts` about exact real numbers, with their definitions in the namespace `Numerics`. A body of `...` stands for an array in the certificate.

```python
# Left out here: 117 repetitive lines, which define qm_gauss_derivative, qm_gauss_coefficient, qm_boys_down, qm_hermite_coulomb, qm_expansion, qm_product, qm_overlap, qm_slopes, qm_triple, qm_avg_inv, qm_avg_inv_sq, qm_avg_sq_div and more.

def ucd(i: Nat) -> Real: ...
def cen(i: Nat) -> Nat: ...
def pe(i: Nat) -> Nat: ...
def pI(i: Nat) -> Nat: ...
def pJ(i: Nat) -> Nat: ...
def pK(i: Nat) -> Nat: ...
def nK_() -> Nat: ...
nK = nK_()
def bco(i: Nat, j: Nat) -> Real: ...
def oco(i: Nat, j: Nat) -> Real: ...
def hm(i: Nat, j: Nat) -> Real: ...
def dk(i: Nat, j: Nat, k: Nat) -> Real: ...
def dm(a: Nat, b: Nat) -> Real: return sum(dk(k,a,b) for k in range(nK))
@table(nE)
def ex(e: Nat) -> Real: return max(exd(e),0.000001)
@table(2)
def cz(c: Nat) -> Real: return real(0) if c==0 else -7.929
@table(nE)
def ez(e: Nat) -> Real: return cz(cen(e))
def lin(k: Nat, n: Nat, u: Real, v: Real, a: Real, b: Real) -> Real: return a if k==0 else lin(k-1,n+1,u,v,u*a+v*n*b,a)
@table(nG)
def gt(g: Nat) -> Real: return abs(gtd(g))
@table(nG)
def gc(g: Nat) -> Real: return abs(gcd(g))
@table(nU)
def ut(g: Nat) -> Real: return abs(utd(g))
@table(nU)
def uc(g: Nat) -> Real: return ucd(g)**3

def nL_() -> Nat: ...
nL = nL_()
def nD_() -> Nat: ...
nD = nD_()
def nH_() -> Nat: ...
nH = nH_()
def nC_() -> Nat: ...
nC = nC_()
def lne(i: Nat) -> Nat: ...
def lnp(i: Nat) -> Nat: ...
def dp(i: Nat) -> Nat: ...
def di(i: Nat) -> Nat: ...
def dj(i: Nat) -> Nat: ...
def ha(i: Nat) -> Nat: ...
def hb(i: Nat) -> Nat: ...
def lx(i: Nat) -> Nat: ...
def ly(i: Nat) -> Nat: ...
def lz(i: Nat) -> Nat: ...
def msk(i: Nat) -> Nat: ...
def did(i: Nat, j: Nat) -> Nat: ...
def hdg(i: Nat, j: Nat) -> Nat: ...
assert all(lx(m)<nL and ly(m)<nL and lz(m)<nL and cen(lne(lx(m)))==0 and cen(lne(ly(m)))==0 and exd(lne(lx(m)))==exd(pe(m)) and exd(lne(ly(m)))==exd(pe(m)) and lne(lz(m))==pe(m) and lnp(lx(m))==pI(m) and lnp(ly(m))==pJ(m) and lnp(lz(m))==pK(m) for m in range(4*nP))
assert all((lne(a)==ha(dp(did(a,b))) and lne(b)==hb(dp(did(a,b))) and (lnp(a)==di(did(a,b)) and lnp(b)==dj(did(a,b)) or cen(lne(a))==cen(lne(b)) and lnp(a)+lnp(b)==di(did(a,b))+dj(did(a,b)))) and did(b,a)==did(a,b) for a in range(nL) for b in range(a+1))
@table(nD,13)
def de(d: Nat, r: Nat) -> Real: return qm_product(ex(ha(dp(d))),ez(ha(dp(d))),di(d),ex(hb(dp(d))),ez(hb(dp(d))),dj(d),r)
@table(nD,13)
def des(d: Nat, r: Nat) -> Real: return de(d,r)*(-1)**r
@table(nH)
def hp(h: Nat) -> Real: return ex(ha(h))+ex(hb(h))
@table(nH)
def hz(h: Nat) -> Real: return (ex(ha(h))*ez(ha(h))+ex(hb(h))*ez(hb(h)))/hp(h)
def her(p: Real, q: Real, t: Real, x: Real, n: Nat) -> Real:
    u=q*t/(q+t)
    a=p*u/(p+u)
    return sqrt(pi/(q+t))*sqrt(pi/(p+u))*(lin(n,0,-2*a*x,-2*a,1,0)*exp(-a*x**2))
def hh0(h: Nat, k: Nat, t: Nat, n: Nat) -> Real: return ucd(t)*her(hp(h),hp(k),ut(t),hz(h)-hz(k),n)
@table(nH,nH,nU,25)
def hht(h: Nat, k: Nat, t: Nat, n: Nat) -> Real: return hh0(h,k,t,n) if n<hdg(h,k) else 0
def i1(d: Nat, e: Nat, t: Nat) -> Real: return sum(de(d,r)*sum(des(e,s)*(hht(dp(d),dp(e),t,r+s) if r+s<hdg(dp(d),dp(e)) else hh0(dp(d),dp(e),t,r+s)) for s in range(di(e)+dj(e)+1)) for r in range(di(d)+dj(d)+1))
# A cache of the entries that msk marks.
@table(nD*nD+1)
def pre(k: Nat) -> Nat: return 0 if k==0 else pre(k-1)+msk(k-1)
def bis(n: Nat, c: Nat, k: Nat) -> Nat: return k if n==0 else bis(n-1,c,k+2**(n-1) if pre(min(k+2**(n-1),nD*nD))<=c else k)
@table(nC+1)
def ky(c: Nat) -> Nat: return bis(26,c,0)
@table(nC,nU)
def i1t(c: Nat, t: Nat) -> Real: return i1(ky(c)//nD,ky(c)%nD,t)
def slot(d: Nat, e: Nat) -> Nat: return pre(d*nD+e) if ky(pre(d*nD+e))//nD==d and ky(pre(d*nD+e))%nD==e else nC
@table(nD,nD)
def slt(d: Nat, e: Nat) -> Nat: return slot(d,e) if e<=d else slot(e,d)
def i3(a: Nat, b: Nat, c: Nat, d: Nat, e: Nat, f: Nat) -> Real:
    x=slt(a,b)
    y=slt(c,d)
    z=slt(e,f)
    return sum(i1t(x,t)*i1t(y,t)*i1t(z,t) for t in range(nU)) if x<nC and y<nC and z<nC else sum(i1(a,b,t)*i1(c,d,t)*i1(e,f,t) for t in range(nU))
def up4(a: Nat, b: Nat, c: Nat, d: Nat) -> Real: return i3(did(lx(a),lx(c)),did(lx(b),lx(d)),did(ly(a),ly(c)),did(ly(b),ly(d)),did(lz(a),lz(c)),did(lz(b),lz(d))) if (pI(a)+pI(b)+pI(c)+pI(d))%2==0 and (pJ(a)+pJ(b)+pJ(c)+pJ(d))%2==0 else 0

def nb_() -> Nat: ...
nb = nb_()
def lB(i: Nat) -> Nat: ...
def lO(i: Nat) -> Nat: ...
def nch(i: Nat) -> Nat: ...
def opar(i: Nat) -> Nat: ...
def iB(i: Nat, j: Nat) -> Nat: ...
def iO(i: Nat, j: Nat) -> Nat: ...
def crow(i: Nat, j: Nat) -> Nat: ...
def ccol(i: Nat, j: Nat) -> Nat: ...
def cst(i: Nat, j: Nat) -> Nat: ...
def clo(i: Nat, j: Nat) -> Nat: ...
def qa(i: Nat, j: Nat) -> Nat: ...
def qb(i: Nat, j: Nat) -> Nat: ...
def qid(i: Nat, j: Nat, k: Nat) -> Nat: ...
assert nb<=nB and all((all(iB(b,j) < 4*nP for j in range(lB(b))) and all(sum(1 if iB(b,j)==z else 0 for j in range(lB(b)))==1 or bco(b,z)==0 for z in range(4*nP))) for b in range(nB)) and all((all(iO(p,j) < nB for j in range(lO(p))) and all(sum(1 if iO(p,j)==z else 0 for j in range(lO(p)))==1 or oco(p,z)==0 for z in range(nB))) and all(iO(p,j)<nb for j in range(lO(p))) for p in range(nM))
assert all((pI(iB(iO(p,j),k))%2==opar(p)%2 and pJ(iB(iO(p,j),k))%2==opar(p)//2%2) for p in range(nM) for j in range(lO(p)) for k in range(lB(iO(p,j))))
assert all(qa(0,qid(0,a,b))==max(a,b) and qb(0,qid(0,a,b))==min(a,b) for a in range(nb) for b in range(nb)) and all(qa(1,qid(1,a,b))==a and qb(1,qid(1,a,b))==b for a in range(nb) for b in range(nM)) and all(qa(2,qid(2,a,b))==max(a,b) and qb(2,qid(2,a,b))==min(a,b) for a in range(nM) for b in range(nM))
def chunk(k: Nat, i: Nat, j: Nat) -> Nat: return cst(k,i)+j//16-clo(k,i)
def u0(a: Nat, b: Nat, c: Nat, d: Nat) -> Real: return sum(bco(a,iB(a,i))*sum(bco(b,iB(b,j))*sum(bco(c,iB(c,k))*sum(bco(d,iB(d,l))*up4(iB(a,i),iB(b,j),iB(c,k),iB(d,l)) for l in range(lB(d))) for k in range(lB(c))) for j in range(lB(b))) for i in range(lB(a)))
def st0(i: Nat, j: Nat) -> Real: return u0(qa(0,i),qa(0,j),qb(0,i),qb(0,j))
@table(nch(0),16)
def tab0(c: Nat, j: Nat) -> Real: return st0(crow(0,c),ccol(0,c)*16+j)
def get0(i: Nat, j: Nat) -> Real: return tab0(chunk(0,i,j),j%16) if crow(0,chunk(0,i,j))==i and ccol(0,chunk(0,i,j))==j//16 else st0(i,j)
def sy0(i: Nat, j: Nat) -> Real: return get0(i,j) if j<=i else get0(j,i)
def st1(i: Nat, j: Nat) -> Real: return sum(oco(qb(1,j),iO(qb(1,j),k))*sy0(i,qid(0,iO(qb(1,j),k),qa(1,j))) for k in range(lO(qb(1,j))))
@table(nch(1),16)
def tab1(c: Nat, j: Nat) -> Real: return st1(crow(1,c),ccol(1,c)*16+j)
def get1(i: Nat, j: Nat) -> Real: return tab1(chunk(1,i,j),j%16) if crow(1,chunk(1,i,j))==i and ccol(1,chunk(1,i,j))==j//16 else st1(i,j)
def st2(i: Nat, j: Nat) -> Real: return sum(oco(qa(2,j),iO(qa(2,j),k))*get1(i,qid(1,iO(qa(2,j),k),qb(2,j))) for k in range(lO(qa(2,j))))
@table(nch(2),16)
def tab2(c: Nat, j: Nat) -> Real: return st2(crow(2,c),ccol(2,c)*16+j)
def get2(i: Nat, j: Nat) -> Real: return tab2(chunk(2,i,j),j%16) if crow(2,chunk(2,i,j))==i and ccol(2,chunk(2,i,j))==j//16 else st2(i,j)
def st3(i: Nat, j: Nat) -> Real: return sum(oco(qb(1,j),iO(qb(1,j),k))*get2(qid(0,iO(qb(1,j),k),qa(1,j)),i) for k in range(lO(qb(1,j))))
@table(nch(3),16)
def tab3(c: Nat, j: Nat) -> Real: return st3(crow(3,c),ccol(3,c)*16+j)
def get3(i: Nat, j: Nat) -> Real: return tab3(chunk(3,i,j),j%16) if crow(3,chunk(3,i,j))==i and ccol(3,chunk(3,i,j))==j//16 else st3(i,j)
def st4(i: Nat, j: Nat) -> Real: return sum(oco(qa(2,j),iO(qa(2,j),k))*get3(i,qid(1,iO(qa(2,j),k),qb(2,j))) for k in range(lO(qa(2,j))))
@table(nch(4),16)
def tab4(c: Nat, j: Nat) -> Real: return st4(crow(4,c),ccol(4,c)*16+j)
def get4(i: Nat, j: Nat) -> Real: return tab4(chunk(4,i,j),j%16) if crow(4,chunk(4,i,j))==i and ccol(4,chunk(4,i,j))==j//16 else st4(i,j)
def uo(a: Nat, b: Nat, c: Nat, d: Nat) -> Real: return get4(qid(2,b,d),qid(2,a,c)) if (opar(a)+opar(b)+opar(c)+opar(d))%2==0 and (opar(a)//2+opar(b)//2+opar(c)//2+opar(d)//2)%2==0 else 0

def nr1_() -> Nat: ...
nr1 = nr1_()
def nr2_() -> Nat: ...
nr2 = nr2_()
def gr1(i: Nat) -> Real: ...
def gr2(i: Nat) -> Real: ...
def gfun(r: Real) -> Real: return sum(gc(g)*exp(-gt(g)*r**2) for g in range(nG))
def ulow(a: Real, b: Real) -> Real: return sum(uc(g)*exp(-ut(g)*(b if 0<uc(g) else a)**2) for g in range(nU))
def node1(i: Nat) -> Real: return gr1(i//32)+(gr1(i//32+1)-gr1(i//32))*(i%32)/32
def node2(i: Nat) -> Real: return gr2(i//32)+(gr2(i//32+1)-gr2(i//32))*(i%32)/32
@table(nr1+1)
def gtab(i: Nat) -> Real: return gfun(node1(i))
def wlow(a: Real, b: Real) -> Real: return 1+a*0.001-b*(0.1*exp(-0.0028*a**2))
def utail(a: Real) -> Real: return sum((uc(g) if ut(g)==0 else real(0)) if 0<uc(g) else uc(g)*exp(-ut(g)*a**2) for g in range(nU))
assert node1(0)==0 and all(0<=node1(i) and node1(i+1)-0.0000015<=node1(i)**2*gtab(i+1) and node1(i+1)*(gtab(i)-0.00071)<=1.0101 for i in range(nr1))
assert 0<nG and gt(0)==0 and 0<=node1(nr1) and 1<=node1(nr1)*gc(0) and gtab(nr1)<=0.00071
assert node2(0)==0 and all(0<=node2(i) and 0<wlow(node2(i),node2(i+1)) and node2(i+1)<=wlow(node2(i),node2(i+1))*ulow(node2(i),node2(i+1)) for i in range(nr2))
assert 0<=node2(nr2) and 0<utail(node2(nr2)) and 1<=utail(node2(nr2))*(0.001-0.1*exp(-0.0028*node2(nr2)**2))

def nY_() -> Nat: ...
nY = nY_()
def nW_() -> Nat: ...
nW = nW_()
def po(i: Nat) -> Nat: ...
def wo(i: Nat) -> Nat: ...
def we(i: Nat) -> Nat: ...
def wd(i: Nat) -> Nat: ...
def wid(i: Nat, j: Nat) -> Nat: ...
def oth(o: Nat) -> Real: return real(0) if o==0 else 0.999928 if o==1 else 0.666 if o==2 else 0.333928
def occ(o: Nat) -> Real: return real(1) if o==0 else 0.18793 if o==1 else 0.1254 if o==2 else 0.06253
@table(6)
def olen(o: Nat) -> Nat: return 1 if o==0 or 3<o else 3+(nG+nG) if o==1 else 1+nG
@table(6,3+nG+nG)
def wgc(o: Nat, g: Nat) -> Real: return 0.4 if o==4 else 0.2 if o==5 else occ(o) if g==0 else (0.4 if g==1 else 0.2 if g==2 else -4*gc(g-3) if g<3+nG else -2*gc(g-3-nG)) if o==1 else (-4 if o==2 else -2)*gc(min(g-1,nG-1))
@table(6,3+nG+nG)
def wga(o: Nat, g: Nat) -> Real: return 0.0028 if 3<o else real(0) if g==0 else (0.0028 if g<3 else gt(g-3) if g<3+nG else gt(g-3-nG)) if o==1 else gt(min(g-1,nG-1))
@table(6,3+nG+nG)
def wgz(o: Nat, g: Nat) -> Real: return cz((1 if g==2 or 3+nG<=g else 0) if o==1 else 0 if o==2 or o==4 else 1)
@table(6,3+nG+nG)
def wg1(o: Nat, g: Nat) -> Real: return wga(o,g)*wgz(o,g)
@table(6,3+nG+nG)
def wg2(o: Nat, g: Nat) -> Real: return wga(o,g)*wgz(o,g)**2
def mom1(p: Real, q: Real, r: Real, c: Real, n: Nat, k: Nat) -> Real:
    h=1/p
    m=q*h
    s=pi*h
    return exp(q*m-r)*(s*sqrt(s))*h**n*lin(k,0,m-c,h/2,1,0)
def mom(o: Nat, u: Nat, e: Nat, f: Nat, n: Nat, k: Nat) -> Real:
    p=ex(e)+ex(f)
    q=ex(e)*ez(e)+ex(f)*ez(f)
    r=ex(e)*ez(e)**2+ex(f)*ez(f)**2
    def t(g: Nat, h: Nat) -> Real: return wgc(o,g)*wgc(u,h)*mom1(p+(wga(o,g)+wga(u,h)),q+(wg1(o,g)+wg1(u,h)),r+(wg2(o,g)+wg2(u,h)),ez(e),n,k)
    return sum(t(g,g)+2*sum(t(g,h) for h in range(g)) for g in range(olen(o))) if o==u else sum(t(g,h) for g in range(olen(o)) for h in range(olen(u)))
def edg(i: Nat) -> Nat: ...
@table(21,21)
def dfa(i: Nat, j: Nat) -> Real: return lin(i,0,0,1/2,1,0)*lin(j,0,0,1/2,1,0)
@table(21,21)
def bin(k: Nat, i: Nat) -> Real: return choose(k,i)
def pw0(p: Real, q: Real, r: Real, n: Nat) -> Real:
    h=1/p
    return exp(q*(q*h)-r)*sqrt(h)*h**(n+1)
def pw1(o: Nat, u: Nat, e: Nat, f: Nat, h: Nat, n: Nat) -> Real:
    p=ex(e)+ex(f)+wga(u,h)
    q=ex(e)*ez(e)+ex(f)*ez(f)+wg1(u,h)
    r=ex(e)*ez(e)**2+ex(f)*ez(f)**2+wg2(u,h)
    return sum(wgc(o,g)*pw0(p+wga(o,g),q+wg1(o,g),r+wg2(o,g),n) for g in range(olen(o)))*(pi*sqrt(pi))
@table(nE,nE,3,nG+1,17)
def pwt(e: Nat, f: Nat, s: Nat, h: Nat, n: Nat) -> Real: return pw1(2+s//2,2+(s+1)//2,e,f,h,n) if f<=e and n<=edg(e)+edg(f) else 0
def pwg(o: Nat, u: Nat, e: Nat, f: Nat, h: Nat, n: Nat) -> Real: return pwt(e,f,o+u-4,h,n) if 2<=o and o<=u and u<=3 and f<=e and n<=edg(e)+edg(f) else pw1(o,u,e,f,h,n)
def pw2(o: Nat, u: Nat, e: Nat, f: Nat, h: Nat, n: Nat, j: Nat) -> Real:
    q=ex(e)*(ez(e)-wgz(o,0))+ex(f)*(ez(f)-wgz(o,0))+wga(u,h)*(wgz(u,h)-wgz(o,0))
    return sum(bin(j,i)*dfa(i,0)*q**(j-i)*pwg(o,u,e,f,h,n+(j-i)+i//2) if i%2==0 else 0 for i in range(j+1))
def momf(o: Nat, u: Nat, e: Nat, f: Nat, n: Nat, k: Nat) -> Real: return sum(bin(k,j)*(wgz(o,0)-ez(e))**(k-j)*sum(wgc(u,h)*pw2(o,u,e,f,h,n,j) for h in range(olen(u))) if j==k or cen(e)!=o-2 else 0 for j in range(k+1))
def moma(o: Nat, u: Nat, e: Nat, f: Nat, n: Nat, k: Nat) -> Real: return momf(o,u,e,f,n,k) if 2<=o and o<=u and u<=3 else mom(o,u,e,f,n,k)
def moms(o: Nat, u: Nat, e: Nat, f: Nat, n: Nat, k: Nat) -> Real: return moma(min(o,u),max(o,u),e,f,n,k)
def momb(o: Nat, u: Nat, e: Nat, f: Nat, n: Nat, k: Nat) -> Real: return (sum(moms(2+a,2+a,e,f,n,k)+2*sum(moms(2+a,2+b,e,f,n,k) for b in range(a)) for a in range(4)) if u==1 else sum(moms(2+a,u,e,f,n,k) for a in range(4))) if o==1 else sum(moms(o,2+b,e,f,n,k) for b in range(4)) if u==1 else moms(o,u,e,f,n,k)
@table(nW,nW,11,21)
def momt(v: Nat, w: Nat, n: Nat, k: Nat) -> Real: return momb(wo(v),wo(w),we(v),we(w),n,k) if w<=v and 2*n+k<=wd(v)+wd(w) else 0
def momg(v: Nat, w: Nat, n: Nat, k: Nat) -> Real: return momt(v,w,n,k) if w<=v and 2*n+k<=wd(v)+wd(w) else mom(wo(v),wo(w),we(v),we(w),n,k)
@table(2,2,11,11)
def shc(c: Nat, d: Nat, l: Nat, j: Nat) -> Real: return (cz(c)-cz(d))**(l-j)*choose(l,j)
def int0(v: Nat, w: Nat, i: Nat, j: Nat, k: Nat, l: Nat) -> Real: return dfa(i,j)*(momg(v,w,i//2+j//2,k+l) if cen(we(v))==cen(we(w)) else sum(shc(cen(we(v)),cen(we(w)),l,m)*momg(v,w,i//2+j//2,k+m) for m in range(l+1)))
def int1(v: Nat, w: Nat, i: Nat, j: Nat, k: Nat, l: Nat) -> Real: return int0(v,w,i,j,k,l) if w<=v else int0(w,v,i,j,l,k)
# The eight terms of an operator applied to a primitive.
@table(4*nY,8)
def tI(m: Nat, t: Nat) -> Nat: return pI(m)+2 if t==2 else pI(m)-2 if t==5 else pI(m)
@table(4*nY,8)
def tJ(m: Nat, t: Nat) -> Nat: return pJ(m)+2 if t==3 else pJ(m)-2 if t==6 else pJ(m)
@table(4*nY,8)
def tK(m: Nat, t: Nat) -> Nat: return pK(m)+2 if t==4 else pK(m)-2 if t==7 else pK(m)
@table(4*nY,8)
def tW(m: Nat, t: Nat) -> Nat: return wid(po(m) if t==0 else 0,pe(m))
@table(4*nY)
def tN(m: Nat) -> Nat: return 1 if po(m)==0 else 8
def low(i: Nat) -> Real: return i*(real(i)-1)
@table(4*nY,8)
def tC(m: Nat, t: Nat) -> Real: return real(1) if t==0 else -oth(po(m))/2*(-2*ex(pe(m))*(2*(real(pI(m))+pJ(m)+pK(m))+3) if t==1 else 4*ex(pe(m))**2 if t<5 else low(pI(m)) if t==5 else low(pJ(m)) if t==6 else low(pK(m)))
assert all(pI(m)%2==m%4%2 and pJ(m)%2==m%4//2 and all(wo(tW(m,t))==(po(m) if t==0 else 0) and we(tW(m,t))==pe(m) for t in range(8)) for m in range(4*nY))
def gre(m: Nat, n: Nat) -> Real: return sum(tC(m,s)*sum(tC(n,t)*int1(tW(m,s),tW(n,t),tI(m,s)+tI(n,t),tJ(m,s)+tJ(n,t),tK(m,s),tK(n,t)) for t in range(tN(n))) for s in range(tN(m)))
def grj(m: Nat, n: Nat) -> Real: return sum(tC(m,s)*int1(tW(m,s),tW(n,1),tI(m,s)+pI(n),tJ(m,s)+pJ(n),tK(m,s),pK(n)) for s in range(tN(m)))

def nX_() -> Nat: ...
nX = nX_()
def fs(i: Nat) -> Nat: ...
def fsrc(i: Nat) -> Nat: ...
def nYs(i: Nat) -> Nat: ...
def nXs(i: Nat) -> Nat: ...
def lU(i: Nat) -> Nat: ...
def lF(i: Nat) -> Nat: ...
def lL(i: Nat) -> Nat: ...
def lR(i: Nat) -> Nat: ...
def bpos(i: Nat) -> Nat: ...
def iU(i: Nat, j: Nat) -> Nat: ...
def iF(i: Nat, j: Nat) -> Nat: ...
def iL(i: Nat, j: Nat) -> Nat: ...
def iR(i: Nat, j: Nat) -> Nat: ...
def lH(i: Nat, j: Nat) -> Nat: ...
def hop(i: Nat, j: Nat) -> Nat: ...
def hsh(i: Nat, j: Nat) -> Nat: ...
def hml(i: Nat, j: Nat) -> Nat: ...
def iH(i: Nat, j: Nat, k: Nat) -> Nat: ...
def ud(i: Nat, j: Nat) -> Real: ...
def vd(i: Nat, j: Nat) -> Real: ...
def lam(i: Nat, j: Nat) -> Real: ...
def hc(i: Nat, j: Nat, k: Nat) -> Real: ...
@table(4,nY,nY)
def gre0(s: Nat, y: Nat, z: Nat) -> Real: return gre(4*y+s,4*z+s) if z<=y and y<nXs(s) else 0
@table(4,nY,nY)
def grj0(s: Nat, y: Nat, z: Nat) -> Real: return grj(4*y+s,4*z+s) if y<nXs(s) and z<nXs(s) else 0
@table(4,nX,nX)
def gret(s: Nat, y: Nat, z: Nat) -> Real: return sum(hc(s,y,i)*sum(hc(s,z,j)*gre0(s,max(iH(s,y,i),iH(s,z,j)),min(iH(s,y,i),iH(s,z,j))) for j in range(lH(s,z))) for i in range(lH(s,y))) if z<=y and y<nYs(s) else 0
@table(4,nX,nX)
def grjt(s: Nat, y: Nat, z: Nat) -> Real: return sum(hc(s,y,i)*sum(hc(s,z,j)*grj0(s,iH(s,y,i),iH(s,z,j)) for j in range(lH(s,z))) for i in range(lH(s,y))) if y<nYs(s) and z<nYs(s) else 0
def fm(i: Nat) -> Nat: ...
@table(570+nB,nX)
def cU(c: Nat, y: Nat) -> Real: return (ud(fsrc(c),hsh(fs(c),y)) if hml(fs(c),y)==fm(c) else 0) if hop(fs(c),y)==1 else 0
def cV(c: Nat, y: Nat) -> Real: return (vd(fsrc(c),hsh(fs(c),y)) if hml(fs(c),y)==fm(c) else 0) if hop(fs(c),y)==(2 if c<285 else 3) else 0
@table(570+nB,nX)
def cF(c: Nat, y: Nat) -> Real: return cV(c,y) if c<570 else real(1) if y==bpos(c-570) else 0
assert all(fs(c)<4 for c in range(570+nB)) and all(nXs(s)<=nY and all(iH(s,y,j)<nXs(s) and po(4*iH(s,y,j)+s)==hop(s,y) for y in range(nYs(s)) for j in range(lH(s,y))) for s in range(4)) and all(bpos(b)<nYs(fs(570+b)) and hop(fs(570+b),bpos(b))==0 and (all(4*iH(fs(570+b),bpos(b),j)+fs(570+b) < 4*nP for j in range(lH(fs(570+b),bpos(b)))) and all(sum(1 if 4*iH(fs(570+b),bpos(b),j)+fs(570+b)==z else 0 for j in range(lH(fs(570+b),bpos(b))))==1 or bco(b,z)==0 for z in range(4*nP))) and all(hc(fs(570+b),bpos(b),j)==bco(b,4*iH(fs(570+b),bpos(b),j)+fs(570+b)) for j in range(lH(fs(570+b),bpos(b)))) for b in range(nB))
assert all((all(iU(c,j) < nYs(fs(c)) for j in range(lU(c))) and all(sum(1 if iU(c,j)==z else 0 for j in range(lU(c)))==1 or cU(c,z)==0 for z in range(nYs(fs(c))))) and (all(iF(c,j) < nYs(fs(c)) for j in range(lF(c))) and all(sum(1 if iF(c,j)==z else 0 for j in range(lF(c)))==1 or cF(c,z)==0 for z in range(nYs(fs(c))))) and (all(iL(c,j) < 570+nB for j in range(lL(c))) and all(sum(1 if iL(c,j)==z else 0 for j in range(lL(c)))==1 or lam(c,z)==0 for z in range(570+nB))) for c in range(570+nB))
@table(nX,570+nB)
def hU(y: Nat, c: Nat) -> Real: return sum(cU(c,iU(c,j))*grjt(fs(c),y,iU(c,j)) for j in range(lU(c)))
@table(nX,570+nB)
def hF(y: Nat, c: Nat) -> Real: return sum(cF(c,iF(c,j))*grjt(fs(c),y,iF(c,j)) for j in range(lF(c)))
@table(570+nB,570+nB)
def mFF(c: Nat, d: Nat) -> Real: return sum(cF(c,iF(c,j))*hF(iF(c,j),d) for j in range(lF(c))) if fs(c)==fs(d) else 0
@table(570+nB,570+nB)
def mFU(c: Nat, d: Nat) -> Real: return sum(cF(c,iF(c,j))*hU(iF(c,j),d) for j in range(lF(c))) if fs(c)==fs(d) else 0
assert psd(285,lambda i,j:-mFF(i,j)-(real(1) if i==j else 0)) and psd(285,lambda i,j:-mFF(285+i,285+j)-(real(1) if i==j else 0))
@table(570+nB,nX)
def cR(c: Nat, y: Nat) -> Real: return cU(c,y)+sum(mFU(i,c)*cF(i,y) if fs(i)==fs(c) else 0 for i in range(570))-cF(c,y)
@table(nX,570+nB)
def hR(y: Nat, c: Nat) -> Real: return sum(cR(c,iR(c,j))*(gret(fs(c),y,iR(c,j)) if iR(c,j)<=y else gret(fs(c),iR(c,j),y)) for j in range(lR(c))) if y<nYs(fs(c)) else 0
@table(570+nB,570+nB)
def gam(c: Nat, d: Nat) -> Real: return (sum(cU(c,iU(c,j))*hU(iU(c,j),d) for j in range(lU(c))) if fs(c)==fs(d) else 0)+sum(mFU(i,c)*mFU(i,d) for i in range(570))+(sum(cR(c,iR(c,j))*hR(iR(c,j),d) for j in range(lR(c))) if fs(c)==fs(d) else 0)/0.03407
def gamd(i: Nat, j: Nat) -> Real: ...
@table(570+nB,570+nB)
def lg(c: Nat, d: Nat) -> Real: return sum(lam(d,iL(d,j))*gamd(c,iL(d,j)) for j in range(lL(d)))
@table(nM,nB)
def hoc(p: Nat, b: Nat) -> Real: return sum(hm(p,q)*oco(q,b) for q in range(nM))
def mm(a: Nat, b: Nat) -> Real: return sum(oco(p,a)*hoc(p,b) for p in range(nM))+dm(a,b)
assert psd(570+nB,lambda c,d:2*lam(c,d)-sum(lam(c,iL(c,j))*lg(iL(c,j),d) for j in range(lL(c)))-((real(1) if c==d else 0) if c<570 or d<570 else mm(c-570,d-570)))
assert all((all(iR(c,j) < nYs(fs(c)) for j in range(lR(c))) and all(sum(1 if iR(c,j)==z else 0 for j in range(lR(c)))==1 or cR(c,z)==0 for z in range(nYs(fs(c))))) for c in range(570+nB))
assert psd(570+nB,lambda c,d:gamd(c,d)-gam(c,d))
def sbb(a: Nat, b: Nat) -> Real: return mFF(570+a,570+b)

def nJ_() -> Nat: ...
nJ = nJ_()
def lT(i: Nat) -> Nat: ...
def iT(i: Nat, j: Nat) -> Nat: ...
def lX(i: Nat, j: Nat) -> Nat: ...
def lM(i: Nat, j: Nat) -> Nat: ...
def iX(i: Nat, j: Nat, k: Nat) -> Nat: ...
def iM(i: Nat, j: Nat, k: Nat) -> Nat: ...
def kmask(i: Nat, j: Nat, k: Nat) -> Nat: ...
def xco(i: Nat, j: Nat, k: Nat) -> Real: ...
def tm(i: Nat, j: Nat, k: Nat) -> Real: ...
def xm(k: Nat, m: Nat, n: Nat) -> Real: return sum(bco(iT(m,i),m)*sum(bco(iT(n,j),n)*xco(k,iT(m,i),iT(n,j)) for j in range(lT(n))) for i in range(lT(m)))
def xf(k: Nat, m: Nat, n: Nat) -> Real: return xm(k,m,n)+xm(k,n,m)
assert all((all(iT(m,j) < nB for j in range(lT(m))) and all(sum(1 if iT(m,j)==z else 0 for j in range(lT(m)))==1 or bco(z,m)==0 for z in range(nB))) for m in range(4*nP)) and all((all(iM(k,m,j) < 4*nP for j in range(lM(k,m))) and all(sum(1 if iM(k,m,j)==z else 0 for j in range(lM(k,m)))==1 or xf(k,m,z)==0 for z in range(4*nP))) for k in range(nK) for m in range(4*nP)) and all((all(iX(k,a,j) < nB for j in range(lX(k,a))) and all(sum(1 if iX(k,a,j)==z else 0 for j in range(lX(k,a)))==1 or xco(k,a,z)==0 for z in range(nB))) for k in range(nK) for a in range(nB))
@table(nK,4*nP,nJ)
def xv(k: Nat, m: Nat, j: Nat) -> Real: return xf(k,m,iM(k,m,j))
def k0(k: Nat, a: Nat, b: Nat) -> Real: return sum(xv(k,m,j)*up4(m,iM(k,m,j),a,b) for m in range(4*nP) for j in range(lM(k,m)))
@table(4*nP,4*nP,nK)
def kt(a: Nat, b: Nat, k: Nat) -> Real: return k0(k,a,b) if kmask(k,a,b)==1 else 0
def kg(k: Nat, a: Nat, b: Nat) -> Real: return kt(a,b,k) if kmask(k,a,b)==1 else kt(b,a,k) if kmask(k,b,a)==1 else k0(k,a,b)
@table(nK,nb,nb)
def kb(k: Nat, a: Nat, b: Nat) -> Real: return sum(bco(a,iB(a,i))*sum(bco(b,iB(b,j))*kg(k,iB(a,i),iB(b,j)) for j in range(lB(b))) for i in range(lB(a)))
@table(nK,nM,nM)
def ko(k: Nat, p: Nat, q: Nat) -> Real: return sum(oco(p,iO(p,i))*sum(oco(q,iO(q,j))*kb(k,iO(p,i),iO(q,j)) for j in range(lO(q))) for i in range(lO(p)))
def kk(k: Nat, l: Nat) -> Real: return sum(xv(l,m,j)*kg(k,m,iM(l,m,j)) for m in range(4*nP) for j in range(lM(l,m)))
@table(nK)
def gk(k: Nat) -> Real: return sum(tm(k,a,b)*sum(xco(k,a,iX(k,a,i))*sum(xco(k,b,iX(k,b,j))*sbb(iX(k,a,i),iX(k,b,j)) for j in range(lX(k,b))) for i in range(lX(k,a))) for a in range(nB) for b in range(nB))
@table(nK,nK)
def kkt(k: Nat, l: Nat) -> Real: return kk(k,l) if l<=k else kk(l,k)
def ux(x: Nat, y: Nat) -> Real: return (uo(x//nM,x%nM,y//nM,y%nM) if y<nM*nM else ko(y-nM*nM,x//nM,x%nM)) if x<nM*nM else (ko(x-nM*nM,y//nM,y%nM) if y<nM*nM else kkt(x-nM*nM,y-nM*nM))
def u2(x: Nat, y: Nat) -> Real: return ux(x,y)+((0 if x<nM*nM else 2*gk(x-nM*nM)) if x==y else 0)
def soo(p: Nat, q: Nat) -> Real: return sum(oco(p,iO(p,i))*sum(oco(q,iO(q,j))*sbb(iO(p,i),iO(q,j)) for j in range(lO(q))) for i in range(lO(p)))
assert all(0<=gk(k) and psd(nB,lambda i,j:tm(k,i,j)) and psd(nB+nB,lambda i,j:(dk(k,i,j) if j<nB else (real(1) if i==j-nB else 0)) if i<nB else ((real(1) if j==i-nB else 0) if j<nB else tm(k,i-nB,j-nB))) for k in range(nK))
assert psd(nM*2,lambda p,q:(real(1) if p==q else 0)-(real(1) if p%2==q%2 else 0)*soo(p//2,q//2))

def nGr_() -> Nat: ...
nGr = nGr_()
def nN_() -> Nat: ...
nN = nN_()
def nS_() -> Nat: ...
nS = nS_()
def gsz(i: Nat) -> Nat: ...
def gof(i: Nat) -> Nat: ...
def ngr(i: Nat) -> Nat: ...
def nps(i: Nat) -> Nat: ...
def yof(i: Nat) -> Nat: ...
def lW(i: Nat) -> Nat: ...
def iW(i: Nat, j: Nat) -> Nat: ...
def gad(i: Nat, j: Nat) -> Nat: ...
def yd(i: Nat) -> Real: ...
def gwd(i: Nat, j: Nat) -> Real: ...
def wv(g: Nat, a: Nat, x: Nat) -> Real: return gwd(g,x) if gad(g,x)==a else 0
assert all(gad(g,x)<gsz(g) for g in range(nGr) for x in range(nM*nM+nK)) and all(gof(g)+a<nN and ngr(gof(g)+a)==g and nps(gof(g)+a)==a and (all(iW(gof(g)+a,j) < nM*nM+nK for j in range(lW(gof(g)+a))) and all(sum(1 if iW(gof(g)+a,j)==z else 0 for j in range(lW(gof(g)+a)))==1 or wv(g,a,z)==0 for z in range(nM*nM+nK))) for g in range(nGr) for a in range(gsz(g)))
def ua(m: Nat, n: Nat) -> Real: return sum(wv(ngr(m),nps(m),iW(m,i))*sum(wv(ngr(n),nps(n),iW(n,j))*u2(iW(m,i),iW(n,j)) for j in range(lW(n))) for i in range(lW(m)))
@table(nN,nS)
def ub(m: Nat, b: Nat) -> Real: return ua(m,gof(ngr(m))+b)+(0.0000001 if nps(m)==b else 0) if b<gsz(ngr(m)) else 0
assert psd(nN,lambda m,n:(ub(m,nps(n)) if ngr(m)==ngr(n) else 0)-ua(m,n))
def yy(g: Nat, m: Nat, a: Nat) -> Real: return yd(yof(g)+m*(m+1)//2+a) if a<=m else 0
@table(nN,nS)
def uy(m: Nat, k: Nat) -> Real: return sum(ub(m,b)*yy(ngr(m),k,b) for b in range(k+1)) if k<gsz(ngr(m)) else 0
def yuy(g: Nat, i: Nat, j: Nat) -> Real: return sum(yy(g,i,a)*uy(gof(g)+a,j) for a in range(i+1))
assert all(psd(gsz(g),lambda i,j:(real(1) if i==j else 0)-yuy(g,i,j)) for g in range(nGr))
@table(nN,nS)
def bt(m: Nat, b: Nat) -> Real: return sum(yy(ngr(m),max(nps(m),b)+k,nps(m))*yy(ngr(m),max(nps(m),b)+k,b) for k in range(gsz(ngr(m))-max(nps(m),b))) if b<gsz(ngr(m)) else 0
def bz(x: Nat, y: Nat) -> Real: return sum(0 if gwd(g,x)==0 or gwd(g,y)==0 else gwd(g,x)*gwd(g,y)*bt(gof(g)+gad(g,x),gad(g,y)) for g in range(nGr))

def nZ_() -> Nat: ...
nZ = nZ_()
def nZs_() -> Nat: ...
nZs = nZs_()
def nA_() -> Nat: ...
nA = nA_()
def nZg_() -> Nat: ...
nZg = nZg_()
def ld(i: Nat) -> Real: ...
def lsc(i: Nat) -> Real: ...
def zrow(i: Nat) -> Nat: ...
def zrk(i: Nat) -> Nat: ...
def zsz(i: Nat) -> Nat: ...
def zblk(i: Nat) -> Nat: ...
def zlen(i: Nat) -> Nat: ...
def zo(i: Nat, j: Nat) -> Nat: ...
def zad(i: Nat, j: Nat, k: Nat) -> Nat: ...
def zw(i: Nat, j: Nat, k: Nat) -> Real: ...
def zC(i: Nat, j: Nat) -> Real: ...
def zH(i: Nat, j: Nat) -> Real: ...
def zO(i: Nat, j: Nat) -> Real: ...
def zI() -> Real: ...
@table(nZ,nA)
def ltb(n: Nat, k: Nat) -> Real: return ld(zrow(n)+k)*lsc(n) if k<zlen(n) else 0
@table(nZ,nZs)
def zt(m: Nat, j: Nat) -> Real: return sum(ltb(m,k)*ltb(zblk(m)+j,k) for k in range(zrk(zblk(m)))) if j<zsz(m) else 0
assert all(zblk(zo(c,g)+zad(c,g,x))==zo(c,g) and zsz(zo(c,g)+zad(c,g,x))==zsz(zo(c,g)) and zad(c,g,x)<zsz(zo(c,g)) for c in range(3) for g in range(nZg) for x in range(nM*nM+1))
def xp(i: Nat) -> Nat: ...
def zgp(i: Nat, j: Nat) -> Nat: ...
def zy(c: Nat, x: Nat, y: Nat) -> Real: return sum(0 if zw(c,g,x)==0 or zw(c,g,y)==0 else zw(c,g,x)*zw(c,g,y)*zt(zo(c,g)+zad(c,g,x),zad(c,g,y)) for g in range(nZg))
def zz(c: Nat, x: Nat, y: Nat) -> Real: return zy(c,x,y) if xp(x)==xp(y) else 0
def z4(k: Nat, a: Nat, b: Nat, c: Nat, d: Nat) -> Real: return zz(k,a*nM+b,c*nM+d)
def dz(a: Nat, b: Nat, c: Nat, d: Nat) -> Real: return z4(0,a,c,d,b)-z4(1,a,d,c,b)-z4(1,a,c,d,b)/2+z4(2,a,b,c,d)+(zO(a,c)-zC(a,c)+(zI() if a==c else 0) if b==d else 0)
def gz(a: Nat, c: Nat) -> Real: return sum(z4(0,a,q,c,q)+1.5*z4(1,a,q,c,q)-2*z4(2,q,a,q,c)-2*z4(2,a,q,c,q)+z4(2,q,a,c,q)+z4(2,a,q,q,c) for q in range(nM))+zz(0,nM*nM,a*nM+c)+zz(0,a*nM+c,nM*nM)+5*zC(a,c)-5*zO(a,c)-zH(a,c)-(10*zI()+2*sum(zO(p,p) for p in range(nM)) if a==c else 0)
def cz0() -> Real: return zz(0,nM*nM,nM*nM)+sum(4*z4(2,p,q,p,q)-2*z4(2,p,q,q,p) for p in range(nM) for q in range(nM))+2*sum(zH(p,p) for p in range(nM))+12*sum(zO(p,p) for p in range(nM))+30*zI()
assert 0<=zI() and psd(nM,lambda i,j:zC(i,j)) and psd(nM,lambda i,j:zH(i,j)) and psd(nM,lambda i,j:zO(i,j))
assert all(zw(c,g,x)==0 or xp(x)==zgp(c,g) for c in range(3) for g in range(nZg) for x in range(nM*nM+1))

def dc(a: Nat, b: Nat, c: Nat, d: Nat) -> Real: return bz(a*nM+b,c*nM+d)/2-dz(a,b,c,d)
def lower() -> Real: return 8/7.929-0.3-(1+0.8*exp(-0.0028*7.929**2))-0.015-6*0.222-cz0()
assert psd(nM,lambda i,j:hm(i,j)-gz(i,j))
assert psd(nM*nM,lambda x,y:dc(x//nM,x%nM,y//nM,y%nM)+dc(x%nM,x//nM,y%nM,y//nM))

def nT_() -> Nat: ...
nT = nT_()
def eA(i: Nat, j: Nat, k: Nat) -> Real: ...
def ec(i: Nat) -> Real: ...
def eU() -> Real: ...
@table(6)
def esz(i: Nat) -> Real: return real(-5.286) if i%3==2 else real(2.643)
assert all(psd(6,lambda i,j:eA(k,i,j)-(0.0000001 if i==j else 0)) and all(eA(k,i,j)==eA(k,j,i) for i in range(6) for j in range(6)) for k in range(nT))
@table(36,6)
def pq(p: Nat, i: Nat) -> Nat: return qm_perm(6,3,p,i)
rp = 2/sqrt(pi)
def avi(u: Real, d: Real) -> Real: return rp/sqrt(u)*boys(0,d**2/u) if abs(d)<0.000000001 else erf(d/sqrt(u))/d
def eel(k: Nat, l: Nat, p: Nat) -> Real:
    @table(6,6)
    def A0(i: Nat, j: Nat) -> Real: return eA(k,i,j)+eA(l,pq(p,i),pq(p,j))
    @table(6,6)
    def A1(i: Nat, j: Nat) -> Real: return qm_eliminate(0,i,j,A0(i,j),A0(i,0),A0(0,j),A0(0,0))
    @table(6,6)
    def A2(i: Nat, j: Nat) -> Real: return qm_eliminate(1,i,j,A1(i,j),A1(i,1),A1(1,j),A1(1,1))
    @table(6,6)
    def A3(i: Nat, j: Nat) -> Real: return qm_eliminate(2,i,j,A2(i,j),A2(i,2),A2(2,j),A2(2,2))
    @table(6,6)
    def A4(i: Nat, j: Nat) -> Real: return qm_eliminate(3,i,j,A3(i,j),A3(i,3),A3(3,j),A3(3,3))
    @table(6,6)
    def A5(i: Nat, j: Nat) -> Real: return qm_eliminate(4,i,j,A4(i,j),A4(i,4),A4(4,j),A4(4,4))
    @table(6,6)
    def A6(i: Nat, j: Nat) -> Real: return qm_eliminate(5,i,j,A5(i,j),A5(i,5),A5(5,j),A5(5,5))
    @table(6)
    def v(j: Nat) -> Real: return sum(eA(k,j,i)*esz(i)+eA(l,pq(p,j),pq(p,i))*esz(pq(p,i)) for i in range(6))
    @table(6)
    def m(i: Nat) -> Real: return sum(A6(i,j)*v(j) for j in range(6))
    @table(6)
    def w(i: Nat) -> Real: return sum(eA(k,i,j)*(m(j)-esz(j)) for j in range(6))
    return exp(sum((esz(i)-esz(pq(p,i)))*w(i) for i in range(6)))*sqrt(pi**6/(A0(0,0)*A1(1,1)*A2(2,2)*A3(3,3)*A4(4,4)*A5(5,5)))**3*(sum(3*sum(0 if eA(k,i,j)==0 else eA(k,i,j)*sum(A6(j,n)*eA(l,pq(p,i),pq(p,n)) for n in range(6)) for j in range(6))-2*w(i)**2 for i in range(6))+sum(sum(avi(A6(i,i)-A6(i,j)-A6(j,i)+A6(j,j),m(i)-m(j)) for j in range(i))-(2*avi(A6(i,i),m(i)+5.286)+4*avi(A6(i,i),m(i)-2.643)) for i in range(6))+(8/7.929-eU()))
def avb(t: Real, u: Real, d: Real) -> Real: return (rp/sqrt(u) if 0<t else 0) if abs(t)<0.000000000001 and 0<u else avi(u,d)
def eel2(k: Nat, l: Nat, p: Nat, s: Real) -> Real:
    @table(6,6)
    def A0(i: Nat, j: Nat) -> Real: return eA(k,i,j)+eA(l,pq(p,i),pq(p,j))
    @table(6,6)
    def A1(i: Nat, j: Nat) -> Real: return qm_eliminate(0,i,j,A0(i,j),A0(i,0),A0(0,j),A0(0,0))
    @table(6,6)
    def A2(i: Nat, j: Nat) -> Real: return qm_eliminate(1,i,j,A1(i,j),A1(i,1),A1(1,j),A1(1,1))
    @table(6,6)
    def A3(i: Nat, j: Nat) -> Real: return qm_eliminate(2,i,j,A2(i,j),A2(i,2),A2(2,j),A2(2,2))
    @table(6,6)
    def A4(i: Nat, j: Nat) -> Real: return qm_eliminate(3,i,j,A3(i,j),A3(i,3),A3(3,j),A3(3,3))
    @table(6,6)
    def A5(i: Nat, j: Nat) -> Real: return qm_eliminate(4,i,j,A4(i,j),A4(i,4),A4(4,j),A4(4,4))
    @table(6,6)
    def A6(i: Nat, j: Nat) -> Real: return qm_eliminate(5,i,j,A5(i,j),A5(i,5),A5(5,j),A5(5,5))
    @table(6)
    def v(j: Nat) -> Real: return sum(eA(k,j,i)*esz(i)+eA(l,pq(p,j),pq(p,i))*esz(pq(p,i)) for i in range(6))
    @table(6)
    def m(i: Nat) -> Real: return sum(A6(i,j)*v(j) for j in range(6))
    @table(6)
    def w(i: Nat) -> Real: return sum(eA(k,i,j)*(m(j)-esz(j)) for j in range(6))
    t=s*(exp(sum((esz(i)-esz(pq(p,i)))*w(i) for i in range(6)))*sqrt(pi**6/(A0(0,0)*A1(1,1)*A2(2,2)*A3(3,3)*A4(4,4)*A5(5,5)))**3)
    return t*(sum(3*sum(0 if eA(k,i,j)==0 else eA(k,i,j)*sum(A6(j,n)*eA(l,pq(p,i),pq(p,n)) for n in range(6)) for j in range(6))-2*w(i)**2 for i in range(6))+sum(sum(avb(t,A6(i,i)-A6(i,j)-A6(j,i)+A6(j,j),m(i)-m(j)) for j in range(i))-(2*avb(-t,A6(i,i),m(i)+5.286)+4*avb(-t,A6(i,i),m(i)-2.643)) for i in range(6))+(8/7.929-eU()))
def eh2(k: Nat, l: Nat) -> Real: return sum(eel2(k,l,p,ec(k)*ec(l)*qm_perm_sign(6,3,p)) for p in range(36))
def eh(k: Nat, l: Nat) -> Real: return sum(qm_perm_sign(6,3,p)*eel(k,l,p) for p in range(36))
def erow(k: Nat) -> Real: return ec(k)*eh(k,k)*ec(k)+2*sum(ec(k)*eh(k,l)*ec(l) for l in range(k))
@table(nT)
def erow2(k: Nat) -> Real: return eh2(k,k)+2*sum(eh2(k,l) for l in range(k))
assert show(sum(erow2(k) for k in range(nT)))<0

assert -17.603874 <= show(lower()) and eU() <= -17.568017
```

The certificate's arrays, by value or by size: nr1_ = 1396288; gr1: 43636; nr2_ = 766688; gr2: 23961; edg: 114; gamd: 1301 × 1301; lR: 1301; iR: 1301 × 1091; nX_ = 1978; nXs = [3753, 2689, 2689, 2027]; bpos: 731; hop: 4 × 1978; hsh: 4 × 1978; hml: 4 × 1978; lH: 4 × 1978; iH: 4 × 1978 × 16; hc: 4 × 1978 × 16; lU: 1301; iU: 1301 × 502; lF: 1301; iF: 1301 × 32; lL: 1301; iL: 1301 × 219; nM_ = 78; nE_ = 114; nG_ = 35; nU_ = 16; nP_ = 427; nB_ = 731; nK_ = 3; nY_ = 3753; nW_ = 284; exd: 114; cen: 114; gtd: 35; gcd: 35; utd: 16; ucd: 16; pe: 15012; pI: 15012; pJ: 15012; pK: 15012; po: 15012; bco: 731 × 1708; oco: 78 × 731; hm: 78 × 78; dk: 3 × 731 × 731; tm: 3 × 731 × 731; wo: 284; we: 284; wd: 284; wid: 4 × 114; fs: 1301; fm: 1301; fsrc: 1301; nYs = [1978, 1446, 1446, 1067]; ud: 760 × 502; vd: 760 × 502; lam: 1301 × 1301; lB: 731; iB: 731 × 10; lO: 78; iO: 78 × 62; lT: 1708; iT: 1708 × 4; lX: 3 × 731; iX: 3 × 731 × 14; lM: 3 × 1708; iM: 3 × 1708 × 50; nL_ = 129; nD_ = 5694; nH_ = 351; nC_ = 3813287; nb_ = 180; nJ_ = 50; lne: 129; lnp: 129; dp: 5694; di: 5694; dj: 5694; ….

The calls to `show` printed:

```text
[-0.04971382769404202650123108 +/- 4.50e-29]
[-17.60387389777765356273248 +/- 1.34e-24]
```

## Proof

Comments that start with `-->` or `/->` are Lean's own output: what is new in the first goal and its hypotheses before the next tactic, apart from very long entries. In them, … is a subterm that hasn't changed since that goal or hypothesis was last shown.

```lean
-- Left out here: 1462 repetitive declarations (Config, unit, unitOf, …, groundValue_mem_of_tilt).
section
noncomputable section
namespace HB
open QM Numerics Finset Real
def ctr (c : ℝ) : Space := !₂[0,0,c]
def gs (e i j k : ℕ) : Fn := gto (ex e) (ctr (ez e)) ![i,j,k]
def pr (m : ℕ) : Fn := gs (pe m) (pI m) (pJ m) (pK m)
def lc {X ι : Type} (s : Finset ι) (c : ι → ℝ) (f : ι → X → ℝ) (x : X) : ℝ := ∑ i ∈ s, c i * f i x
def bf (b : ℕ) : Fn := lc (range (4*nP)) (bco b) pr
def orb (p : ℕ) : Fn := lc (range nB) (oco p) bf
def ip (f g : Fn) : ℝ := ∫ x, f x * g x
def UF (r : ℝ) : ℝ := ∑ g ∈ range nU, uc g * exp (-ut g * r^2)
theorem ex_pos (e) : 0 < ex e := lt_max_of_lt_right (by norm_num)
theorem gt_nn (e) : 0 ≤ gt e := abs_nonneg _
theorem gc_nn (e) : 0 ≤ gc e := abs_nonneg _
theorem ut_nn (e) : 0 ≤ ut e := abs_nonneg _
@[fun_prop] theorem t_gs (e i j k) : Trial (gs e i j k) := trial_gto (ex_pos e)
@[fun_prop] theorem t_pr (m) : Trial (pr m) := t_gs ..
theorem t_lc {ι : Type} {s : Finset ι} {c} {f : ι → Fn} (h : ∀ i, Trial (f i)) : Trial (lc s c f) :=
  Trial.sum _ fun i _ => (h i).const_mul _
@[fun_prop] theorem t_bf (m) : Trial (bf m) := t_lc t_pr
@[fun_prop] theorem t_orb (m) : Trial (orb m) := t_lc t_bf
theorem ip_comm (f g) : ip f g = ip g f := by simp only [ip, mul_comm]
theorem ip_l {ι : Type} {s : Finset ι} {c} {f : ι → Fn} {g} (h : ∀ i, Trial (f i)) (hg : Trial g) :
    ip (lc s c f) g = ∑ i ∈ s, c i * ip (f i) g := by
  simp only [ip, lc, sum_mul, mul_assoc, ← integral_const_mul]
  --> ⊢ ∫ (x : Space), ∑ x_1 ∈ s, c x_1 * (f x_1 x * g x) = ∑ i ∈ s, ∫ (a : Space), c i * (f i a * g a)
  exact integral_finsetSum _ fun i _ => by have := h i; /-> i : ι;  x✝ : i ∈ s;  this : Trial (f i)  ⊢ Integrable (fun x => c i * (f i x * g x)) volume -/ fun_prop
theorem ip_r {ι : Type} {s : Finset ι} {c} {f : ι → Fn} {g} (h : ∀ i, Trial (f i)) (hg : Trial g) :
    ip g (lc s c f) = ∑ i ∈ s, c i * ip g (f i) := by
  simp only [ip_comm g, ip_l h hg]
def Sp (n : ℕ) (w : ℕ → ℝ) (l : ℕ) (ix : ℕ → ℕ) : Prop :=
  (∀ j < l, ix j < n) ∧ ∀ z < n, (∑ j ∈ range l, if ix j = z then 1 else 0) = 1 ∨ w z = 0
theorem Sp.eq {n w l ix} (h : Sp n w l ix) (f : ℕ → ℝ) :
    ∑ j ∈ range l, w (ix j) * f (ix j) = ∑ z ∈ range n, w z * f z := by
  rw [← sum_fiberwise_of_maps_to' (t := range n) (g := ix) (by simpa using h.1) (fun z => w z * f z)]
  --> ⊢ ∑ j ∈ range n, ∑ i ∈ range l with ix i = j, w j * f j = ∑ z ∈ range n, w z * f z
  refine sum_congr rfl fun z hz => ?_
  --> z : ℕ;  hz : z ∈ range n  ⊢ ∑ i ∈ range l with ix i = z, w z * f z = w z * f z
  rcases h.2 z (mem_range.1 hz) with e | e
  --> e : (∑ j ∈ range l, if ix j = z then 1 else 0) = 1
  · rw [sum_const, card_filter, e, one_smul]
  --> e : w z = 0
  · simp [e]
theorem Sp.eq' {n w l ix} (h : Sp n w l ix) (f : ℕ → ℝ) {g : ℕ → ℝ} (e : ∀ j < l, ix j < n → g j = f (ix j)) :
    ∑ j ∈ range l, w (ix j) * g j = ∑ z ∈ range n, w z * f z := by
  rw [← h.eq]; /-> ⊢ ∑ j ∈ range l, w (ix j) * g j = ∑ j ∈ range l, w (ix j) * f (ix j) -/ exact sum_congr rfl fun j hj => by rw [e j (mem_range.1 hj) (h.1 _ (mem_range.1 hj))]
theorem sc {M : Type*} [AddCommMonoid M] {n} {f g : ℕ → M} (h : ∀ i < n, f i = g i) : ∑ i ∈ range n, f i = ∑ i ∈ range n, g i :=
  sum_congr rfl fun i hi => h i (mem_range.1 hi)
theorem tri (n) (f : ℕ → ℕ → ℝ) (h : ∀ i < n, ∀ j < n, f i j = f j i) :
    ∑ i ∈ range n, (f i i + 2 * ∑ j ∈ range i, f i j) = ∑ i ∈ range n, ∑ j ∈ range n, f i j := by
  induction n with
  | zero => simp
  | succ n ih =>
    rw [sum_range_succ, ih (by grind)]
    simp only [sum_range_succ, sum_add_distrib]
    rw [sc (f := fun i => f i n) (g := fun i => f n i) (by grind)]; ring
theorem lin_eq (a : ℕ → ℝ) (u v : ℝ) (h : ∀ n, a (n+1) = u * a n + v * n * a (n-1)) (k) :
    lin k 0 u v 1 0 * a 0 = a k := by
  have : ∀ k n x y, x * a 0 = a n → n * (y * a 0) = n * a (n-1) → lin k n u v x y * a 0 = a (n+k) := by
    intro k
    --> ⊢ ∀ (n : ℕ) (x y : ℝ), x * a 0 = a n → ↑n * (y * a 0) = ↑n * a (n - 1) → lin k n u v x y * a 0 = a (n + k)
    induction k with
    --> ⊢ ∀ (n : ℕ) (x y : ℝ), x * a 0 = a n → ↑n * (y * a 0) = ↑n * a (n - 1) → lin 0 n u v x y * a 0 = a (n + 0)
    | zero => intro n x y h1 _; rw [lin]; /-> n : ℕ;  x y : ℝ;  h1 : x * a 0 = a n;  a✝ : ↑n * (y * a 0) = ↑n * a (n - 1)  ⊢ (if 0 = 0 then x else lin (0 - 1) (n + 1) u v (u * x + v * ↑n * y) x) * a 0 = a (n + 0) -/ simpa
    | succ k ih =>
      --> ih : ∀ (n : ℕ) (x y : ℝ), x * a 0 = a n → ↑n * (y * a 0) = ↑n * a (n - 1) → lin k n u v x y * a 0 = a (n + k)
      --> ⊢ ∀ (n : ℕ) (x y : ℝ), x * a 0 = a n → ↑n * (y * a 0) = ↑n * a (n - 1) → lin (k + 1) n u v x y * a 0 = a (n + (k + 1))
      intro n x y h1 h2
      --> n : ℕ;  x y : ℝ;  h1 : x * a 0 = a n;  h2 : ↑n * (y * a 0) = ↑n * a (n - 1)
      rw [lin, if_neg (by omega), Nat.add_sub_cancel, ih]
      --> ⊢ a (n + 1 + k) = a (n + (k + 1))
      · congr 1; /-> ⊢ n + 1 + k = n + (k + 1) -/ omega
      --> ⊢ (u * x + v * ↑n * y) * a 0 = a (n + 1)
      · rw [h]; /-> ⊢ (u * x + v * ↑n * y) * a 0 = u * a n + v * ↑n * a (n - 1) -/ linear_combination u * h1 + v * h2
      --> ⊢ ↑(n + 1) * (x * a 0) = ↑(n + 1) * a (n + 1 - 1)
      · simp [h1]
  simpa using this k 0 1 0 (by simp) (by simp)
theorem gs_eq (e i j k x) : gs e i j k x = Gaussian.line (ex e) 0 i (x 0) * Gaussian.line (ex e) 0 j (x 1) * Gaussian.line (ex e) (ez e) k (x 2) := by
  simp [gs, gto_eq_prod, Fin.prod_univ_three, ctr]
theorem int3 (f g h : ℝ → ℝ) : ∫ x : Space, f (x 0) * g (x 1) * h (x 2) = (∫ x, f x) * (∫ x, g x) * ∫ x, h x := by
  simpa [Fin.prod_univ_three] using HermiteGaussian.integral_prod_coord ![f,g,h]
def rf (k : Fin 3) : Space ≃ₗᵢ[ℝ] Space := LinearIsometryEquiv.piLpCongrRight 2 fun i =>
  if i = k then LinearIsometryEquiv.neg ℝ else LinearIsometryEquiv.refl ℝ ℝ
theorem rf_app (k x i) : rf k x i = if i = k then -x i else x i := by
  simp [rf]; split_ifs <;> simp
theorem int_rf (k) (f : Fn) : ∫ x, f (rf k x) = ∫ x, f x :=
  (rf k).measurePreserving.integral_comp (rf k).toHomeomorph.measurableEmbedding f
def Par (k : Fin 3) (n : ℕ) (f : Fn) : Prop := ∀ x, f (rf k x) = (-1)^n * f x
theorem Par.of {k n m f} (h : Par k n f) (e : n % 2 = m % 2) : Par k m f := fun x => by
  --> ⊢ f ((rf k) x) = (-1) ^ m * f x
  rw [h, neg_one_pow_eq_pow_mod_two, e, ← neg_one_pow_eq_pow_mod_two]
theorem par0 (e i j k) : Par 0 i (gs e i j k) := fun x => by
  --> ⊢ gs e i j k ((rf 0) x) = (-1) ^ i * gs e i j k x
  simp [gs_eq, rf_app, Gaussian.line]; rw [neg_pow]; /-> ⊢ (-1) ^ i * x.ofLp 0 ^ i * rexp (-(ex e * x.ofLp 0 ^ 2)) * (x.ofLp 1 ^ j * rexp (-(ex e * x.ofLp 1 ^ 2))) * ((x.ofLp 2 - ez e) ^ k * rexp (-(ex e * (x.ofLp 2 - ez e) ^ 2))) = (-1) ^ i * (x.ofLp 0 ^ i * rexp (-(ex e * x.ofLp 0 ^ 2)) * (x.ofLp 1 ^ j * rexp (-(ex e * x.ofLp 1 ^ 2))) * ((x.ofLp 2 - ez e) ^ k * rexp (-(ex e * (x.ofLp 2 - ez e) ^ 2)))) -/ ring
theorem par1 (e i j k) : Par 1 j (gs e i j k) := fun x => by
  --> ⊢ gs e i j k ((rf 1) x) = (-1) ^ j * gs e i j k x
  simp [gs_eq, rf_app, Gaussian.line]; rw [neg_pow]; /-> ⊢ x.ofLp 0 ^ i * rexp (-(ex e * x.ofLp 0 ^ 2)) * ((-1) ^ j * x.ofLp 1 ^ j * rexp (-(ex e * x.ofLp 1 ^ 2))) * ((x.ofLp 2 - ez e) ^ k * rexp (-(ex e * (x.ofLp 2 - ez e) ^ 2))) = (-1) ^ j * (x.ofLp 0 ^ i * rexp (-(ex e * x.ofLp 0 ^ 2)) * (x.ofLp 1 ^ j * rexp (-(ex e * x.ofLp 1 ^ 2))) * ((x.ofLp 2 - ez e) ^ k * rexp (-(ex e * (x.ofLp 2 - ez e) ^ 2)))) -/ ring
theorem Par.lc {k n l c} {f : ℕ → Fn} (h : ∀ i < l, Par k n (f i)) : Par k n (lc (range l) c f) := fun x => by
  --> ⊢ HB.lc (range l) c f ((rf k) x) = (-1) ^ n * HB.lc (range l) c f x
  simp only [HB.lc, mul_sum]; /-> ⊢ ∑ i ∈ range l, c i * f i ((rf k) x) = ∑ i ∈ range l, (-1) ^ n * (c i * f i x) -/ exact sc fun i hi => by rw [h i hi]; /-> i : ℕ;  hi : i < l  ⊢ c i * ((-1) ^ n * f i x) = (-1) ^ n * (c i * f i x) -/ ring
theorem Par.ip {k n m f g} (h : Par k n f) (h' : Par k m g) (e : (n+m) % 2 = 1) : ip f g = 0 := by
  have := int_rf k fun x => f x * g x
  --> this : ∫ (x : Space), f ((rf k) x) * g ((rf k) x) = ∫ (x : Space), f x * g x
  simp only [h _, h' _, mul_mul_mul_comm _ (f _), ← pow_add, (Nat.odd_iff.2 e).neg_one_pow, integral_const_mul] at this
  --> this : -1 * ∫ (a : Space), f a * g a = ∫ (x : Space), f x * g x
  unfold HB.ip; /-> ⊢ ∫ (x : Space), f x * g x = 0 -/ linarith
theorem quad_conj' (n m : ℕ) (A C : ℕ → ℕ → ℝ) (x : ℕ → ℝ) : quad n A (fun i => ∑ a ∈ range m, x a * C a i) =
    quad m (fun a b => ∑ i ∈ range n, C a i * ∑ j ∈ range n, C b j * A i j) x := by
  rw [quad_conj]; refine sc fun a _ => sc fun b _ => ?_
  --> a : ℕ;  x✝¹ : a < m;  b : ℕ;  x✝ : b < m
  --> ⊢ (x a * ∑ i ∈ range n, ∑ j ∈ range n, C a i * A i j * C b j) * x b = x a * … a b * x b
  congr 2; simp only [mul_sum]; /-> ⊢ ∑ i ∈ range n, ∑ j ∈ range n, C a i * A i j * C b j = ∑ x ∈ range n, ∑ i ∈ range n, C a x * (C b i * A x i) -/ exact sc fun _ _ => sc fun _ _ => by ring
end HB
end
end

-- Module Two
def Two.Facts : Prop :=
  (∀ «m» : ℕ, «m» < ((4 : ℕ) * Numerics.«nP») → (((Numerics.«lx» «m») < Numerics.«nL») ∧ (((Numerics.«ly» «m») < Numerics.«nL») ∧ (((Numerics.«lz» «m») < Numerics.«nL») ∧ (((Numerics.«cen» (Numerics.«lne» (Numerics.«lx» «m»))) = (0 : ℕ)) ∧ (((Numerics.«cen» (Numerics.«lne» … (the rest restates the numerics in Lean)
section
noncomputable section
namespace HB
open QM Numerics Finset Real
open Gaussian HermiteGaussian
def den (d : ℕ) (x : ℝ) : ℝ := line (ex (ha (dp d))) (ez (ha (dp d))) (di d) x * line (ex (hb (dp d))) (ez (hb (dp d))) (dj d) x
def lnf (a : ℕ) : ℝ → ℝ := line (ex (lne a)) (ez (lne a)) (lnp a)
theorem hp_pos (h) : 0 < hp h := add_pos (ex_pos _) (ex_pos _)
theorem den_eq (d x) : den d x = ∑ r ∈ range (di d+dj d+1), de d r * D r (hp (dp d)) (hz (dp d) - x) :=
  line_mul (hp_pos _).ne' x
theorem den_D (d) {q : ℝ} (hq : 0 ≤ q) (s C) : (Integrable fun x => den d x * D s q (x-C)) ∧ ∫ x, den d x * D s q (x-C) =
    ∑ r ∈ range (di d+dj d+1), de d r * (√(π/(hp (dp d)+q)) * D (r+s) (hp (dp d)*q/(hp (dp d)+q)) (hz (dp d)-C)) := by
  have I : ∀ r, Integrable fun x => de d r * (D r (hp (dp d)) (hz (dp d) - x) * D s q (x-C)) := fun r => by
    --> r : ℕ  ⊢ Integrable (fun x => de d r * (D r (hp (dp d)) (hz (dp d) - x) * D s q (x - C))) volume
    have a : Tempered fun x : ℝ => D s q (hz (dp d) - x - C) := (tempered_D hq s).comp (by fun_prop)
    have := (((trial_D (hp_pos (dp d)) r).tempered_mul a).integrable.comp_sub_left (hz (dp d))).const_mul (de d r)
    --> this : Integrable (fun x => de d r * (D s q (hz (dp d) - (hz (dp d) - x) - C) * D r (hp (dp d)) (hz (dp d) - x))) volume
    simpa [mul_comm] using this
  simp only [den_eq, sum_mul, mul_assoc]
  --> ⊢ Integrable (fun x => ∑ x_1 ∈ range (di d + dj d + 1), de d x_1 * (D x_1 (hp (dp d)) (hz (dp d) - x) * D s q (x - C))) volume ∧ ∫ (x : ℝ), ∑ x_1 ∈ range (di d + dj d + 1), de d x_1 * (D x_1 (hp (dp d)) (hz (dp d) - x) * D s q (x - C)) = …
  refine ⟨integrable_finsetSum _ fun r _ => I r, ?_⟩
  --> ⊢ ∫ (x : ℝ), ∑ x_1 ∈ range (di d + dj d + 1), de d x_1 * (D x_1 (hp (dp d)) (hz (dp d) - x) * D s q (x - C)) = ∑ r ∈ range (di d + dj d + 1), de d r * (√(π / (hp (dp d) + q)) * D (r + s) (hp (dp d) * q / (hp (dp d) + q)) (hz (dp d) - C))
  rw [integral_finsetSum _ fun r _ => I r]
  --> ⊢ ∑ i ∈ range (di d + dj d + 1), ∫ (a : ℝ), de d i * (D i (hp (dp d)) (hz (dp d) - a) * D s q (a - C)) ∂volume = …
  simp only [integral_const_mul, integral_D_mul_D (hp_pos _) hq]
theorem lin_D (n a x) : lin n 0 (-2*a*x) (-2*a) 1 0 * exp (-a*x^2) = D n a x := by
  rw [← D_zero]; /-> ⊢ lin n 0 (-2 * a * x) (-2 * a) 1 0 * D 0 a x = D n a x -/ exact lin_eq (fun n => D n a x) _ _ (fun n => by rw [D_succ]; ring) n
def J1 (d e t : ℕ) : ℝ := ∫ x, ∫ y, den d x * den e y * exp (-ut t * (x-y)^2)
theorem i1_ok (d e t) : i1 d e t = ucd t * J1 d e t := by
  have h0 := ut_nn t
  --> h0 : 0 ≤ ut t
  have h1 := hp_pos (dp e)
  --> h1 : 0 < hp (dp e)
  have hu : 0 ≤ hp (dp e) * ut t / (hp (dp e) + ut t) := by positivity
  have : ∀ x, ∫ y, den d x * den e y * exp (-ut t * (x-y)^2) = ∑ s ∈ range (di e+dj e+1),
      des e s * √(π/(hp (dp e)+ut t)) * (den d x * D s (hp (dp e) * ut t / (hp (dp e) + ut t)) (x - hz (dp e))) := fun x => by
    --> x : ℝ
    --> ⊢ ∫ (y : ℝ), den d x * den e y * rexp (-ut t * (x - y) ^ 2) = ∑ s ∈ range (di e + dj e + 1), des e s * √(π / (hp (dp e) + ut t)) * (den d x * D s (hp (dp e) * ut t / (hp (dp e) + ut t)) (x - hz (dp e)))
    simp only [sub_sq_comm x, ← D_zero, mul_assoc, integral_const_mul, (den_D e h0 _ _).2, mul_sum]
    --> ⊢ ∑ i ∈ range (di e + dj e + 1), den d x * (de e i * (√(π / (hp (dp e) + ut t)) * D (i + 0) … (hz (dp e) - x))) = ∑ x_1 ∈ range (di e + dj e + 1), des e x_1 * (√(π / (hp (dp e) + ut t)) * (den d x * D x_1 (hp (dp e) * ut t / (hp (dp e) + ut t)) (x - hz (dp e))))
    refine sc fun s _ => ?_
    --> s : ℕ;  x✝ : s < di e + dj e + 1
    --> ⊢ den d x * (de e s * (√(π / (hp (dp e) + ut t)) * D (s + 0) … (hz (dp e) - x))) = des e s * (√(π / (hp (dp e) + ut t)) * (den d x * D s … (x - hz (dp e))))
    rw [← neg_sub x, D_neg, des, add_zero]; /-> ⊢ den d x * (de e s * (√(π / (hp (dp e) + ut t)) * ((-1) ^ s * …))) = de e s * (-1) ^ s * (√(π / (hp (dp e) + ut t)) * (den d x * D s (hp (dp e) * ut t / (hp (dp e) + ut t)) (x - hz (dp e)))) -/ ring
  simp only [J1, this]
  --> ⊢ i1 d e t = ucd t * ∫ (x : ℝ), ∑ s ∈ range (di e + dj e + 1), des e s * √(π / (hp (dp e) + ut t)) * (den d x * D s (hp (dp e) * ut t / (hp (dp e) + ut t)) (x - hz (dp e)))
  rw [integral_finsetSum _ fun s _ => (den_D d hu _ _).1.const_mul _]
  --> ⊢ i1 d e t = ucd t * ∑ i ∈ range (di e + dj e + 1), ∫ (a : ℝ), des e i * √(π / (hp (dp e) + ut t)) * (den d a * D i … (a - hz (dp e)))
  simp only [integral_const_mul, (den_D d hu _ _).2, i1, mul_sum]
  rw [sum_comm]; refine sc fun s _ => sc fun r _ => ?_
  --> s : ℕ;  x✝¹ : s < di e + dj e + 1;  r : ℕ;  x✝ : r < di d + dj d + 1
  --> ⊢ de d r * (des e s * if r + s < hdg (dp d) (dp e) then hht (dp d) (dp e) t (r + s) else hh0 (dp d) (dp e) t (r + s)) = ucd t * (des e s * √(π / (hp (dp e) + ut t)) * (de d r * (√(π / (hp (dp d) + hp (dp e) * ut t / (hp (dp e) + ut t))) * D (r + s) (hp (dp d) * … / (hp (dp d) + hp (dp e) * ut t / (hp (dp e) + ut t))) (hz (dp d) - hz (dp e)))))
  simp +contextual only [hht, if_true, ite_self, hh0, her, lin_D]; /-> ⊢ de d r * (des e s * (ucd t * (√(π / (hp (dp e) + ut t)) * … * …))) = ucd t * (des e s * √(π / (hp (dp e) + ut t)) * (de d r * (√(π / (hp (dp d) + hp (dp e) * ut t / (hp (dp e) + ut t))) * D (r + s) (hp (dp d) * (hp (dp e) * ut t / (hp (dp e) + ut t)) / (hp (dp d) + hp (dp e) * ut t / (hp (dp e) + ut t))) (hz (dp d) - hz (dp e))))) -/ ring
theorem i1_sym (d e t) : i1 d e t = i1 e d t := by
  have I : ∀ d, Integrable (den d) := fun d => integrable_line_mul (hp_pos _)
  rw [i1_ok, i1_ok, J1, J1, integral_integral_swap]
  --> ⊢ ucd t * ∫ (y : ℝ) (x : ℝ), den d x * den e y * rexp (-ut t * (x - y) ^ 2) = ucd t * ∫ (x : ℝ) (y : ℝ), den e x * den d y * rexp (-ut t * (x - y) ^ 2)
  · congr 2; ext x; congr 1; ext y; rw [sub_sq_comm]; /-> x y : ℝ  ⊢ den d y * den e x * rexp (-ut t * (x - y) ^ 2) = den e x * den d y * rexp (-ut t * (x - y) ^ 2) -/ ring
  --> ⊢ Integrable (Function.uncurry fun x y => den d x * den e y * rexp (-ut t * (x - y) ^ 2)) (volume.prod volume)
  · refine ((I d).mul_prod (I e)).mul_bdd (c := 1) (by fun_prop) (.of_forall fun z => ?_)
    --> z : ℝ × ℝ  ⊢ ‖rexp (-ut t * (z.1 - z.2) ^ 2)‖ ≤ 1
    simp; /-> ⊢ 0 ≤ ut t * (z.1 - z.2) ^ 2 -/ exact mul_nonneg (ut_nn t) (sq_nonneg _)
theorem i3_ok (a b c d e f) : i3 a b c d e f = ∑ t ∈ range nU, i1 a b t * i1 c d t * i1 e f t := by
  have h1 : ∀ a b t, slot a b < nC → i1t (slot a b) t = i1 a b t := by
    intro a b t; unfold slot; /-> t : ℕ  ⊢ (if ky (pre (a * nD + b)) / nD = a ∧ ky (pre (a * nD + b)) % nD = b then pre (a * nD + b) else nC) < nC → i1t (if ky (pre (a * nD + b)) / nD = a ∧ ky (pre (a * nD + b)) % nD = b then pre (a * nD + b) else nC) t = i1 a b t -/ split_ifs with h <;> simp [i1t, *]
  have h2 : ∀ a b t, slt a b < nC → i1t (slt a b) t = i1 a b t := by
    intro a b t; unfold slt; split_ifs
    --> t : ℕ;  h✝ : b ≤ a  ⊢ slot a b < nC → i1t (slot a b) t = i1 a b t
    · exact h1 _ _ _
    --> t : ℕ;  h✝ : ¬b ≤ a  ⊢ slot b a < nC → i1t (slot b a) t = i1 a b t
    · rw [i1_sym]; /-> ⊢ slot b a < nC → i1t (slot b a) t = i1 b a t -/ exact h1 _ _ _
  simp only [i3]; split_ifs with h
  --> h : slt a b < nC ∧ slt c d < nC ∧ slt e f < nC
  --> ⊢ ∑ t ∈ range nU, i1t (slt a b) t * i1t (slt c d) t * i1t (slt e f) t = …
  · simp only [h2 _ _ _ h.1, h2 _ _ _ h.2.1, h2 _ _ _ h.2.2]
  --> h : ¬(slt a b < nC ∧ slt c d < nC ∧ slt e f < nC)
  --> ⊢ ∑ t ∈ range nU, i1 a b t * i1 c d t * i1 e f t = ∑ t ∈ range nU, i1 a b t * i1 c d t * i1 e f t
  · rfl
theorem did_ok (H : Two.Facts) {a b} (h : a < nL) (h' : b < nL) (x) : den (did a b) x = lnf a x * lnf b x := by
  wlog l : b ≤ a
  --> this : Two.Facts → ∀ {a b : ℕ}, a < nL → b < nL → ∀ (x : ℝ), b ≤ a → den (did a b) x = lnf a x * lnf b x
  --> l : ¬b ≤ a
  · rw [(H.2.1 b h' a (by omega)).2, this H h' h x (by omega), mul_comm]
  --> l : b ≤ a
  obtain ⟨⟨p, q, r⟩, -⟩ := H.2.1 a h b (by omega)
  --> p : lne a = ha (dp (did a b));  q : lne b = hb (dp (did a b))
  --> r : lnp a = di (did a b) ∧ lnp b = dj (did a b) ∨ cen (lne a) = cen (lne b) ∧ lnp a + lnp b = di (did a b) + dj (did a b)
  simp only [den, lnf, ← p, ← q]
  --> ⊢ line (ex (lne a)) (ez (lne a)) (di (did a b)) x * line (ex (lne b)) (ez (lne b)) (dj (did a b)) x = line (ex (lne a)) (ez (lne a)) (lnp a) x * line (ex (lne b)) (ez (lne b)) (lnp b) x
  rcases r with ⟨r, s⟩ | ⟨r, s⟩
  --> r : lnp a = di (did a b);  s : lnp b = dj (did a b)
  · rw [r, s]
  --> r : cen (lne a) = cen (lne b);  s : lnp a + lnp b = di (did a b) + dj (did a b)
  · simp only [line, ez, r, mul_mul_mul_comm _ (exp _), ← pow_add, s]
theorem pr_mul (H : Two.Facts) {a b} (h : a < 4*nP) (h' : b < 4*nP) (x) : pr a x * pr b x =
    den (did (lx a) (lx b)) (x 0) * den (did (ly a) (ly b)) (x 1) * den (did (lz a) (lz b)) (x 2) := by
  have p := H.1 a h
  --> p : lx a < nL ∧ ly a < nL ∧ lz a < nL ∧ cen (lne (lx a)) = 0 ∧ cen (lne (ly a)) = 0 ∧ exd (lne (lx a)) = exd (pe a) ∧ exd (lne (ly a)) = exd (pe a) ∧ lne (lz a) = pe a ∧ lnp (lx a) = pI a ∧ lnp (ly a) = pJ a ∧ lnp (lz a) = pK a
  have q := H.1 b h'
  --> q : lx b < nL ∧ ly b < nL ∧ lz b < nL ∧ cen (lne (lx b)) = 0 ∧ cen (lne (ly b)) = 0 ∧ exd (lne (lx b)) = exd (pe b) ∧ exd (lne (ly b)) = exd (pe b) ∧ lne (lz b) = pe b ∧ lnp (lx b) = pI b ∧ lnp (ly b) = pJ b ∧ lnp (lz b) = pK b
  have z : cz 0 = 0 := by simp [cz]
  rw [did_ok H p.1 q.1, did_ok H p.2.1 q.2.1, did_ok H p.2.2.1 q.2.2.1]
  --> ⊢ pr a x * pr b x = lnf (lx a) (x.ofLp 0) * lnf (lx b) (x.ofLp 0) * (lnf (ly a) (x.ofLp 1) * lnf (ly b) (x.ofLp 1)) * (lnf (lz a) (x.ofLp 2) * lnf (lz b) (x.ofLp 2))
  simp only [pr, gs_eq, lnf, ex, ez, p, q, z]; ring
notation "Fn2" => Space × Space → ℝ
def tp (f g : Fn) : Fn2 := fun z => f z.1 * g z.2
def UU (F G : Fn2) : ℝ := ∫ z : Space × Space, UF ‖z.1 - z.2‖ * (F z * G z)
structure Tm (F : Fn2) : Prop where
  i : Integrable F
  b : ∃ C, ∀ z, |F z| ≤ C
theorem Tm.mul {F G} (h : Tm F) (g : Tm G) : Integrable fun z => F z * G z := by
  obtain ⟨C, c⟩ := g.b; /-> C : ℝ;  c : ∀ (z : Space × Space), |G z| ≤ C -/ exact h.i.mul_bdd g.i.1 (.of_forall c)
theorem Tm.tp {f g : Fn} (h : Trial f) (k : Trial g) : Tm (tp f g) := by
  obtain ⟨C, c⟩ := h.rapid.decay 0
  --> C : ℝ;  c : ∀ (x : Space), (1 + ‖x‖) ^ 0 * |f x| ≤ C
  obtain ⟨E, e⟩ := k.rapid.decay 0
  --> E : ℝ;  e : ∀ (x : Space), (1 + ‖x‖) ^ 0 * |g x| ≤ E
  simp only [pow_zero, one_mul] at c e
  --> c : ∀ (x : Space), |f x| ≤ C;  e : ∀ (x : Space), |g x| ≤ E
  exact ⟨h.integrable.mul_prod k.integrable, C*E, fun z => by
    --> z : Space × Space  ⊢ |HB.tp f g z| ≤ C * E
    rw [HB.tp, abs_mul]; /-> ⊢ |f z.1| * |g z.2| ≤ C * E -/ exact mul_le_mul (c _) (e _) (abs_nonneg _) ((abs_nonneg _).trans (c 0))⟩
theorem Tm.lc {ι : Type} {s : Finset ι} {c} {f : ι → Fn2} (h : ∀ i, Tm (f i)) : Tm (lc s c f) := by
  choose C b using fun i => (h i).b
  --> C : ι → ℝ;  b : ∀ (i : ι) (z : Space × Space), |f i z| ≤ C i
  exact ⟨integrable_finsetSum _ fun i _ => (h i).i.const_mul _, ∑ i ∈ s, |c i| * C i, fun z =>
    (abs_sum_le_sum_abs _ _).trans (sum_le_sum fun i _ => by rw [abs_mul]; gcongr; /-> z : Space × Space;  i : ι;  x✝ : i ∈ s  ⊢ |f i z| ≤ C i -/ exact b _ _)⟩
theorem Tm.ker {F G} (h : Tm F) (g : Tm G) (t) : Integrable fun z : Space × Space => exp (-ut t * ‖z.1-z.2‖^2) * (F z * G z) :=
  (h.mul g).bdd_mul (c := 1) (by fun_prop) (.of_forall fun z => by simp; /-> ⊢ 0 ≤ ut t * ‖z.1 - z.2‖ ^ 2 -/ exact mul_nonneg (ut_nn t) (sq_nonneg _))
theorem Tm.int {F G} (h : Tm F) (g : Tm G) : Integrable fun z : Space × Space => UF ‖z.1-z.2‖ * (F z * G z) := by
  simp only [UF, sum_mul, mul_assoc (uc _)]
  --> ⊢ Integrable (fun z => ∑ x ∈ range nU, uc x * (rexp (-ut x * ‖z.1 - z.2‖ ^ 2) * (F z * G z))) volume
  exact integrable_finsetSum _ fun t _ => (h.ker g t).const_mul _
theorem UU_comm (F G) : UU F G = UU G F := by simp only [UU, mul_comm]
theorem UU_l {ι : Type} {s : Finset ι} {c} {f : ι → Fn2} {g} (h : ∀ i, Tm (f i)) (hg : Tm g) :
    UU (lc s c f) g = ∑ i ∈ s, c i * UU (f i) g := by
  simp only [UU, ← integral_const_mul]
  --> ⊢ ∫ (z : Space × Space), UF ‖z.1 - z.2‖ * (lc s c f z * g z) = ∑ i ∈ s, ∫ (a : Space × Space), c i * (UF ‖a.1 - a.2‖ * (f i a * g a))
  rw [← integral_finsetSum _ fun i _ => ((h i).int hg).const_mul _]
  --> ⊢ … = ∫ (a : Space × Space), ∑ i ∈ s, …
  congr 1; ext z; simp only [lc, sum_mul, mul_sum]; /-> z : Space × Space  ⊢ ∑ i ∈ s, UF ‖z.1 - z.2‖ * (c i * f i z * g z) = ∑ i ∈ s, c i * (UF ‖z.1 - z.2‖ * (f i z * g z)) -/ exact sum_congr rfl fun _ _ => by ring
theorem UU_r {ι : Type} {s : Finset ι} {c} {f : ι → Fn2} {g} (h : ∀ i, Tm (f i)) (hg : Tm g) :
    UU g (lc s c f) = ∑ i ∈ s, c i * UU g (f i) := by simp only [UU_comm g, UU_l h hg]
theorem UU_swap (F G : Fn2) : UU (fun z => F z.swap) (fun z => G z.swap) = UU F G := by
  unfold UU; rw [Measure.volume_eq_prod, ← integral_prod_swap]; /-> ⊢ ∫ (z : Space × Space), UF ‖z.swap.1 - z.swap.2‖ * ((fun z => F z.swap) z.swap * (fun z => G z.swap) z.swap) ∂volume.prod volume = ∫ (z : Space × Space), UF ‖z.1 - z.2‖ * (F z * G z) ∂volume.prod volume -/ simp [norm_sub_rev]
def ER (a b c d : Fn) : ℝ := UU (tp a b) (tp c d)
theorem ER_par {k i j l m a b c d} (h1 : Par k i a) (h2 : Par k j b) (h3 : Par k l c) (h4 : Par k m d)
    (e : (i+j+l+m)%2 = 1) : ER a b c d = 0 := by
  have := ((rf k).measurePreserving.prod (rf k).measurePreserving).integral_comp
    ((rf k).toHomeomorph.prodCongr (rf k).toHomeomorph).measurableEmbedding fun z => UF ‖z.1-z.2‖ * (tp a b z * tp c d z)
  --> this : ∫ (x : Space × Space), UF ‖(Prod.map (⇑(rf k)) (⇑(rf k)) x).1 - (Prod.map (⇑(rf k)) (⇑(rf k)) x).2‖ * (tp a b (Prod.map (⇑(rf k)) (⇑(rf k)) x) * tp c d (Prod.map (⇑(rf k)) (⇑(rf k)) x)) ∂volume.prod volume = ∫ (y : Space × Space), UF ‖y.1 - y.2‖ * (tp a b y * tp c d y) ∂volume.prod volume
  have q : (-1)^(i+j+l+m) * ER a b c d = ER a b c d := by
    refine .trans ?_ this
    --> ⊢ (-1) ^ (i + j + l + m) * ER a b c d = ∫ (x : Space × Space), UF ‖(Prod.map (⇑(rf k)) (⇑(rf k)) x).1 - (Prod.map (⇑(rf k)) (⇑(rf k)) x).2‖ * (tp a b (Prod.map (⇑(rf k)) (⇑(rf k)) x) * tp c d (Prod.map (⇑(rf k)) (⇑(rf k)) x)) ∂volume.prod volume
    rw [ER, UU, ← integral_const_mul]; congr 1; ext z
    --> z : Space × Space
    --> ⊢ (-1) ^ (i + j + l + m) * (UF ‖z.1 - z.2‖ * (tp a b z * tp c d z)) = UF ‖(Prod.map (⇑(rf k)) (⇑(rf k)) z).1 - (Prod.map (⇑(rf k)) (⇑(rf k)) z).2‖ * (tp a b (Prod.map (⇑(rf k)) (⇑(rf k)) z) * tp c d (Prod.map (⇑(rf k)) (⇑(rf k)) z))
    simp [tp, h1 _, h2 _, h3 _, h4 _, ← map_sub]; /-> ⊢ (-1) ^ (i + j + l + m) * (UF ‖z.1 - z.2‖ * (a z.1 * b z.2 * (c z.1 * d z.2))) = UF ‖z.1 - z.2‖ * ((-1) ^ i * a z.1 * ((-1) ^ j * b z.2) * ((-1) ^ l * c z.1 * ((-1) ^ m * d z.2))) -/ ring
  rw [(Nat.odd_iff.2 e).neg_one_pow] at q; /-> q : -1 * ER a b c d = ER a b c d -/ linarith
theorem up4_ok (H : Two.Facts) {a b c d} (h1 : a < 4*nP) (h2 : b < 4*nP) (h3 : c < 4*nP) (h4 : d < 4*nP) :
    up4 a b c d = ER (pr a) (pr b) (pr c) (pr d) := by
  unfold up4; split_ifs with h
  --> h : (pI a + pI b + pI c + pI d) % 2 = 0 ∧ (pJ a + pJ b + pJ c + pJ d) % 2 = 0
  --> ⊢ i3 (did (lx a) (lx c)) (did (lx b) (lx d)) (did (ly a) (ly c)) (did (ly b) (ly d)) (did (lz a) (lz c)) (did (lz b) (lz d)) = ER (pr a) (pr b) (pr c) (pr d)
  · have I := (Tm.tp (t_pr a) (t_pr b)).ker (Tm.tp (t_pr c) (t_pr d))
    --> I : ∀ (t : ℕ), Integrable (fun z => rexp (-ut t * ‖z.1 - z.2‖ ^ 2) * (tp (pr a) (pr b) z * tp (pr c) (pr d) z)) volume
    simp only [i3_ok, ER, UU, UF, sum_mul, mul_assoc (uc _)]
    --> ⊢ ∑ t ∈ range nU, i1 (did (lx a) (lx c)) (did (lx b) (lx d)) t * i1 (did (ly a) (ly c)) (did (ly b) (ly d)) t * i1 (did (lz a) (lz c)) (did (lz b) (lz d)) t = ∫ (z : Space × Space), ∑ x ∈ range nU, uc x * (rexp (-ut x * ‖z.1 - z.2‖ ^ 2) * (tp (pr a) (pr b) z * tp (pr c) (pr d) z))
    rw [integral_finsetSum _ fun t _ => (I t).const_mul _]; refine sc fun t _ => ?_
    --> t : ℕ;  x✝ : t < nU
    --> ⊢ … = ∫ (a_1 : Space × Space), uc t * (rexp (-ut t * ‖a_1.1 - a_1.2‖ ^ 2) * (tp (pr a) (pr b) a_1 * tp (pr c) (pr d) a_1))
    rw [integral_const_mul, Measure.volume_eq_prod, integral_prod _ (I t)]
    --> ⊢ … = uc t * ∫ (x : Space) (y : Space), rexp (-ut t * ‖(x, y).1 - (x, y).2‖ ^ 2) * (tp (pr a) (pr b) (x, y) * tp (pr c) (pr d) (x, y))
    simp only [i1_ok]
    --> ⊢ ucd t * J1 (did (lx a) (lx c)) (did (lx b) (lx d)) t * (ucd t * J1 (did (ly a) (ly c)) (did (ly b) (ly d)) t) * (ucd t * J1 (did (lz a) (lz c)) (did (lz b) (lz d)) t) = uc t * ∫ (x : Space) (y : Space), rexp (-ut t * ‖x - y‖ ^ 2) * …
    rw [show ∀ x y z, ucd t * x * (ucd t * y) * (ucd t * z) = uc t * (x*y*z) by intros; unfold uc; /-> x✝ y✝ z✝ : ℝ  ⊢ ucd t * x✝ * (ucd t * y✝) * (ucd t * z✝) = ucd t ^ 3 * (x✝ * y✝ * z✝) -/ ring]
    --> ⊢ uc t * (… * … * …) = …
    simp only [J1, ← int3]; congr 2; ext x; congr 1; ext y
    --> x y : Space
    --> ⊢ den (did (lx a) (lx c)) (x.ofLp 0) * den (did (lx b) (lx d)) (y.ofLp 0) * rexp (-ut t * (x.ofLp 0 - y.ofLp 0) ^ 2) * (den (did (ly a) (ly c)) (x.ofLp 1) * den (did (ly b) (ly d)) (y.ofLp 1) * rexp (-ut t * (x.ofLp 1 - y.ofLp 1) ^ 2)) * (den (did (lz a) (lz c)) (x.ofLp 2) * den (did (lz b) (lz d)) (y.ofLp 2) * rexp (-ut t * (x.ofLp 2 - y.ofLp 2) ^ 2)) = …
    simp only [tp]
    --> ⊢ … = rexp (-ut t * ‖x - y‖ ^ 2) * (pr a x * pr b y * (pr c x * pr d y))
    rw [mul_mul_mul_comm (pr a x), pr_mul H h1 h3, pr_mul H h2 h4, exp_norm_sq, Fin.prod_univ_three]
    --> ⊢ … = rexp (-ut t * (x - y).ofLp 0 ^ 2) * rexp (-ut t * (x - y).ofLp 1 ^ 2) * rexp (-ut t * (x - y).ofLp 2 ^ 2) * (den (did (lx a) (lx c)) (x.ofLp 0) * den (did (ly a) (ly c)) (x.ofLp 1) * den (did (lz a) (lz c)) (x.ofLp 2) * (den (did (lx b) (lx d)) (y.ofLp 0) * den (did (ly b) (ly d)) (y.ofLp 1) * den (did (lz b) (lz d)) (y.ofLp 2)))
    simp only [PiLp.sub_apply]; /-> ⊢ … = rexp (-ut t * (x.ofLp 0 - y.ofLp 0) ^ 2) * rexp (-ut t * (x.ofLp 1 - y.ofLp 1) ^ 2) * rexp (-ut t * (x.ofLp 2 - y.ofLp 2) ^ 2) * … -/ ring
  --> h : ¬((pI a + pI b + pI c + pI d) % 2 = 0 ∧ (pJ a + pJ b + pJ c + pJ d) % 2 = 0)
  --> ⊢ 0 = ER (pr a) (pr b) (pr c) (pr d)
  · rcases not_and_or.1 h with h | h
    --> h : ¬(pI a + pI b + pI c + pI d) % 2 = 0
    · exact (ER_par (par0 _ _ _ _) (par0 _ _ _ _) (par0 _ _ _ _) (par0 _ _ _ _) (by omega)).symm
    --> h : ¬(pJ a + pJ b + pJ c + pJ d) % 2 = 0
    · exact (ER_par (par1 _ _ _ _) (par1 _ _ _ _) (par1 _ _ _ _) (par1 _ _ _ _) (by omega)).symm
end HB
end
end

-- Module TwoB
def TwoB.Facts : Prop :=
  ((Numerics.«nb» ≤ Numerics.«nB») ∧ ((∀ «b» : ℕ, «b» < Numerics.«nB» → ((∀ «j» : ℕ, «j» < (Numerics.«lB» «b») → ((Numerics.«iB» «b» «j») < ((4 : ℕ) * Numerics.«nP»))) ∧ (∀ «z» : ℕ, «z» < ((4 : ℕ) * Numerics.«nP») → (((∑ «j» ∈ Finset.range (Numerics.«lB» «b»), (if … (the rest restates the numerics in Lean)
section
noncomputable section
namespace HB
open QM Numerics Finset Real
theorem tp_l {ι : Type} (s : Finset ι) (c f g) : tp (lc s c f) g = lc s c fun i => tp (f i) g := by
  ext z; /-> z : Space × Space  ⊢ tp (lc s c f) g z = lc s c (fun i => tp (f i) g) z -/ simp only [tp, lc, sum_mul, mul_assoc]
theorem tp_r {ι : Type} (s : Finset ι) (c f g) : tp g (lc s c f) = lc s c fun i => tp g (f i) := by
  ext z; /-> z : Space × Space  ⊢ tp g (lc s c f) z = lc s c (fun i => tp g (f i)) z -/ simp only [tp, lc, mul_sum, mul_left_comm]
theorem ER13 (a b c d) : ER a b c d = ER c b a d := by unfold ER UU tp; congr 1; ext z; /-> z : Space × Space  ⊢ UF ‖z.1 - z.2‖ * (a z.1 * b z.2 * (c z.1 * d z.2)) = UF ‖z.1 - z.2‖ * (c z.1 * b z.2 * (a z.1 * d z.2)) -/ ring
theorem ER24 (a b c d) : ER a b c d = ER a d c b := by unfold ER UU tp; congr 1; ext z; /-> z : Space × Space  ⊢ UF ‖z.1 - z.2‖ * (a z.1 * b z.2 * (c z.1 * d z.2)) = UF ‖z.1 - z.2‖ * (a z.1 * d z.2 * (c z.1 * b z.2)) -/ ring
theorem ERsw (a b c d) : ER a b c d = ER b a d c := by
  rw [ER, ← UU_swap]; unfold ER; /-> ⊢ (UU (fun z => tp a b z.swap) fun z => tp c d z.swap) = UU (tp b a) (tp d c) -/ congr 1 <;> ext z <;> exact mul_comm _ _
theorem Sp.uu {n m w v l k ix jx} (a : Sp n w l ix) (b : Sp m v k jx) {f : ℕ → Fn} (hf : ∀ i, Trial (f i)) {G} (hG : Tm G)
    {g : ℕ → ℕ → ℝ} (e : ∀ i < l, ∀ j < k, g i j = UU G (tp (f (ix i)) (f (jx j)))) :
    ∑ i ∈ range l, w (ix i) * ∑ j ∈ range k, v (jx j) * g i j = UU G (tp (lc (range n) w f) (lc (range m) v f)) := by
  rw [tp_l, UU_r (fun _ => .tp (hf _) (t_lc hf)) hG]; refine a.eq' _ fun i hi _ => ?_
  --> i : ℕ;  hi : i < l;  x✝ : ix i < n
  --> ⊢ ∑ j ∈ range k, v (jx j) * g i j = UU G (tp (f (ix i)) (lc (range m) v f))
  rw [tp_r, UU_r (fun _ => .tp (hf _) (hf _)) hG]; /-> ⊢ ∑ j ∈ range k, v (jx j) * g i j = ∑ i_1 ∈ range m, v i_1 * UU G (tp (f (ix i)) (f i_1)) -/ exact b.eq' _ fun j hj _ => e i hi j hj
theorem Sp.lc {n w l ix} (a : Sp n w l ix) (f : ℕ → Fn) : lc (range n) w f = lc (range l) (fun j => w (ix j)) fun j => f (ix j) := by
  ext x; /-> x : Space  ⊢ HB.lc (range n) w f x = HB.lc (range l) (fun j => w (ix j)) (fun j => f (ix j)) x -/ exact (a.eq _).symm
theorem memo {f : ℕ → ℕ → ℝ} {a b i j : ℕ} : (if a = i ∧ b = j/16 then f a (b*16+j%16) else f i j) = f i j := by
  split_ifs with h
  --> h : a = i ∧ b = j / 16  ⊢ f a (b * 16 + j % 16) = f i j
  · rw [h.1, h.2, Nat.div_add_mod']
  --> h : ¬(a = i ∧ b = j / 16)  ⊢ f i j = f i j
  · rfl
variable (H : Two.Facts) (B : TwoB.Facts)
include B
theorem spB {b} (h : b < nB) : Sp (4*nP) (bco b) (lB b) (iB b) := B.1.2.1 b h
theorem spO {p} (h : p < nM) : Sp nB (oco p) (lO p) (iO p) := (B.1.2.2 p h).1
theorem ltO {p j} (h : p < nM) (k : j < lO p) : iO p j < nb := (B.1.2.2 p h).2 j k
theorem ostep {p} (h : p < nM) {a c d} (ha : Trial a) (hc : Trial c) (hd : Trial d) (g : ℕ → ℝ) (e : ∀ b < nb, g b = ER a (bf b) c d) :
    ∑ k ∈ range (lO p), oco p (iO p k) * g (iO p k) = ER a (orb p) c d := by
  rw [ER, orb, tp_r, UU_l (fun _ => .tp ha (t_bf _)) (.tp hc hd)]
  --> ⊢ ∑ k ∈ range (lO p), oco p (iO p k) * g (iO p k) = ∑ i ∈ range nB, oco p i * UU (tp a (bf i)) (tp c d)
  exact (spO B h).eq' _ fun j hj _ => e _ (ltO B h hj)
theorem par_orb {p} (h : p < nM) : Par 0 (opar p) (orb p) ∧ Par 1 (opar p/2) (orb p) := by
  rw [orb, (spO B h).lc]
  --> ⊢ Par 0 (opar p) (lc (range (lO p)) (fun j => oco p (iO p j)) fun j => bf (iO p j)) ∧ Par 1 (opar p / 2) (lc (range (lO p)) (fun j => oco p (iO p j)) fun j => bf (iO p j))
  constructor <;> refine .lc fun j hj => ?_ <;> rw [bf, (spB B ((spO B h).1 j hj)).lc] <;> refine .lc fun k hk => ?_
  --> j : ℕ;  hj : j < lO p;  k : ℕ;  hk : k < lB (iO p j)  ⊢ Par 0 (opar p) (pr (iB (iO p j) k))
  · exact (par0 _ _ _ _).of (B.2.1 p h j hj k hk).1
  --> j : ℕ;  hj : j < lO p;  k : ℕ;  hk : k < lB (iO p j)  ⊢ Par 1 (opar p / 2) (pr (iB (iO p j) k))
  · exact (par1 _ _ _ _).of (B.2.1 p h j hj k hk).2
omit B in
theorem ERmx (f : ℕ → Fn) (a c b d) : ER a (f (max b d)) c (f (min b d)) = ER a (f b) c (f d) := by
  rcases le_total b d with h | h <;> simp [h]; /-> h : b ≤ d  ⊢ ER a (f d) c (f b) = ER a (f b) c (f d) -/ exact ER24 ..
include H
theorem u0_ok {a b c d} (h1 : a < nb) (h2 : b < nb) (h3 : c < nb) (h4 : d < nb) : u0 a b c d = ER (bf a) (bf b) (bf c) (bf d) := by
  have s := fun {b} (h : b < nb) => spB B (h.trans_le B.1.1)
  --> s : ∀ {b : ℕ}, b < nb → Sp (4 * nP) (bco b) (lB b) (iB b)
  rw [ER, UU_comm]
  --> ⊢ u0 a b c d = UU (tp (bf c) (bf d)) (tp (bf a) (bf b))
  refine (s h1).uu (s h2) t_pr (.tp (t_bf _) (t_bf _)) fun i hi j hj => ?_
  --> i : ℕ;  hi : i < lB a;  j : ℕ;  hj : j < lB b
  --> ⊢ ∑ k ∈ range (lB c), bco c (iB c k) * ∑ l ∈ range (lB d), bco d (iB d l) * up4 (iB a i) (iB b j) (iB c k) (iB d l) = UU (tp (bf c) (bf d)) (tp (pr (iB a i)) (pr (iB b j)))
  rw [UU_comm]
  --> ⊢ … = UU (tp (pr (iB a i)) (pr (iB b j))) (tp (bf c) (bf d))
  exact (s h3).uu (s h4) t_pr (.tp (t_pr _) (t_pr _)) fun k hk l hl => up4_ok H ((s h1).1 _ hi) ((s h2).1 _ hj) ((s h3).1 _ hk) ((s h4).1 _ hl)
theorem g0_ok {a b c d} (h1 : a < nb) (h2 : b < nb) (h3 : c < nb) (h4 : d < nb) : get0 (qid 0 a c) (qid 0 b d) = ER (bf a) (bf b) (bf c) (bf d) := by
  refine (memo (f := st0)).trans ?_
  --> ⊢ st0 (qid 0 a c) (qid 0 b d) = ER (bf a) (bf b) (bf c) (bf d)
  simp only [st0, B.2.2.1.1 a h1 c h3, B.2.2.1.1 b h2 d h4]
  --> ⊢ u0 (max a c) (max b d) (min a c) (min b d) = ER (bf a) (bf b) (bf c) (bf d)
  rw [u0_ok H B (by omega) (by omega) (by omega) (by omega), ERmx, ERsw, ERmx, ERsw]
theorem g1_ok {a b c d} (h1 : a < nb) (h2 : b < nb) (h3 : c < nb) (h4 : d < nM) : get1 (qid 0 a c) (qid 1 b d) = ER (bf a) (bf b) (bf c) (orb d) := by
  refine (memo (f := st1)).trans ?_
  --> ⊢ st1 (qid 0 a c) (qid 1 b d) = ER (bf a) (bf b) (bf c) (orb d)
  simp only [st1, B.2.2.1.2.1 b h2 d h4]; rw [ER24]
  --> ⊢ ∑ x ∈ range (lO d), oco d (iO d x) * sy0 (qid 0 a c) (qid 0 (iO d x) b) = ER (bf a) (orb d) (bf c) (bf b)
  refine ostep B h4 (t_bf _) (t_bf _) (t_bf _) (fun k => sy0 _ (qid 0 k b)) fun k hk => ?_
  --> k : ℕ;  hk : k < nb  ⊢ sy0 (qid 0 a c) (qid 0 k b) = ER (bf a) (bf k) (bf c) (bf b)
  unfold sy0; split_ifs
  --> h✝ : qid 0 k b ≤ qid 0 a c  ⊢ get0 (qid 0 a c) (qid 0 k b) = ER (bf a) (bf k) (bf c) (bf b)
  · exact g0_ok H B h1 hk h3 h2
  --> h✝ : ¬qid 0 k b ≤ qid 0 a c  ⊢ get0 (qid 0 k b) (qid 0 a c) = ER (bf a) (bf k) (bf c) (bf b)
  · rw [ERsw]; /-> ⊢ get0 (qid 0 k b) (qid 0 a c) = ER (bf k) (bf a) (bf b) (bf c) -/ exact g0_ok H B hk h1 h2 h3
theorem g2_ok {a b c d} (h1 : a < nb) (h2 : b < nM) (h3 : c < nb) (h4 : d < nM) : get2 (qid 0 a c) (qid 2 b d) = ER (bf a) (orb b) (bf c) (orb d) := by
  refine (memo (f := st2)).trans ?_
  --> ⊢ st2 (qid 0 a c) (qid 2 b d) = ER (bf a) (orb b) (bf c) (orb d)
  simp only [st2, B.2.2.1.2.2 b h2 d h4]; rw [← ERmx]
  --> ⊢ ∑ x ∈ range (lO (max b d)), oco (max b d) (iO (max b d) x) * get1 (qid 0 a c) (qid 1 (iO (max b d) x) (min b d)) = ER (bf a) (orb (max b d)) (bf c) (orb (min b d))
  exact ostep B (by omega) (t_bf _) (t_bf _) (t_orb _) (fun k => get1 _ (qid 1 k _)) fun k hk => g1_ok H B h1 hk h3 (by omega)
theorem g3_ok {a b c d} (h1 : a < nM) (h2 : b < nb) (h3 : c < nM) (h4 : d < nM) : get3 (qid 2 a c) (qid 1 b d) = ER (orb a) (bf b) (orb c) (orb d) := by
  refine (memo (f := st3)).trans ?_
  --> ⊢ st3 (qid 2 a c) (qid 1 b d) = ER (orb a) (bf b) (orb c) (orb d)
  simp only [st3, B.2.2.1.2.1 b h2 d h4]; rw [ER24]
  --> ⊢ ∑ x ∈ range (lO d), oco d (iO d x) * get2 (qid 0 (iO d x) b) (qid 2 a c) = ER (orb a) (orb d) (orb c) (bf b)
  refine ostep B h4 (t_orb _) (t_orb _) (t_bf _) (fun k => get2 (qid 0 k b) _) fun k hk => ?_
  --> k : ℕ;  hk : k < nb  ⊢ get2 (qid 0 k b) (qid 2 a c) = ER (orb a) (bf k) (orb c) (bf b)
  rw [ERsw]; /-> ⊢ get2 (qid 0 k b) (qid 2 a c) = ER (bf k) (orb a) (bf b) (orb c) -/ exact g2_ok H B hk h1 h2 h3
theorem uo_ok {a b c d} (h1 : a < nM) (h2 : b < nM) (h3 : c < nM) (h4 : d < nM) : uo a b c d = ER (orb a) (orb b) (orb c) (orb d) := by
  unfold uo; split_ifs with h
  --> h : (opar a + opar b + opar c + opar d) % 2 = 0 ∧ (opar a / 2 + opar b / 2 + opar c / 2 + opar d / 2) % 2 = 0
  --> ⊢ get4 (qid 2 b d) (qid 2 a c) = ER (orb a) (orb b) (orb c) (orb d)
  · refine (memo (f := st4)).trans ?_
    --> ⊢ st4 (qid 2 b d) (qid 2 a c) = ER (orb a) (orb b) (orb c) (orb d)
    simp only [st4, B.2.2.1.2.2 a h1 c h3]; rw [ERsw, ← ERmx]
    --> ⊢ ∑ x ∈ range (lO (max a c)), oco (max a c) (iO (max a c) x) * get3 (qid 2 b d) (qid 1 (iO (max a c) x) (min a c)) = ER (orb b) (orb (max a c)) (orb d) (orb (min a c))
    exact ostep B (by omega) (t_orb _) (t_orb _) (t_orb _) (fun k => get3 _ (qid 1 k _)) fun k hk => g3_ok H B h2 hk h4 (by omega)
  --> h : ¬((opar a + opar b + opar c + opar d) % 2 = 0 ∧ (opar a / 2 + opar b / 2 + opar c / 2 + opar d / 2) % 2 = 0)
  --> ⊢ 0 = ER (orb a) (orb b) (orb c) (orb d)
  · rcases not_and_or.1 h with h | h
    --> h : ¬(opar a + opar b + opar c + opar d) % 2 = 0
    · exact (ER_par (par_orb B h1).1 (par_orb B h2).1 (par_orb B h3).1 (par_orb B h4).1 (by omega)).symm
    --> h : ¬(opar a / 2 + opar b / 2 + opar c / 2 + opar d / 2) % 2 = 0
    · exact (ER_par (par_orb B h1).2 (par_orb B h2).2 (par_orb B h3).2 (par_orb B h4).2 (by omega)).symm
end HB
end
end

-- Module Grid
def Grid.Facts : Prop :=
  (((Numerics.«node1» (0 : ℕ)) = (0 : ℝ)) ∧ (∀ «i» : ℕ, «i» < Numerics.«nr1» → (((0 : ℝ) ≤ (Numerics.«node1» «i»)) ∧ ((((Numerics.«node1» («i» + (1 : ℕ))) - (0.0000015 : ℝ)) ≤ (((Numerics.«node1» «i») ^ (2 : ℕ)) * (Numerics.«gtab» («i» + (1 : ℕ))))) ∧ (((Numerics.«node1» … (the rest restates the numerics in Lean)
section
noncomputable section
namespace HB
open QM Numerics Finset Real
theorem cell (f : ℕ → ℝ) (n : ℕ) (r : ℝ) (h : f 0 ≤ r) : f n ≤ r ∨ ∃ i < n, f i ≤ r ∧ r ≤ f (i+1) := …  -- left out, as it's much like another proof
theorem emono {t a b : ℝ} (ht : 0 ≤ t) (ha : 0 ≤ a) (h : a ≤ b) : exp (-t*b^2) ≤ exp (-t*a^2) := by
  simp only [neg_mul]; gcongr
theorem gmono {a b} (ha : 0 ≤ a) (h : a ≤ b) : gfun b ≤ gfun a :=
  sum_le_sum fun g _ => mul_le_mul_of_nonneg_left (emono (gt_nn g) ha h) (gc_nn g)
theorem g_bd (H : Grid.Facts) {r : ℝ} (hr : 0 < r) : 1/r ≤ gfun r + 0.0000015 * (1/r^2) ∧ gfun r ≤ 1.0101/r + 0.00071 := by
  obtain ⟨⟨h0, h1⟩, ⟨a1, a2, a3, a4, a5⟩, -⟩ := H
  --> h0 : node1 0 = 0
  --> h1 : ∀ i < nr1, 0 ≤ node1 i ∧ node1 (i + 1) - 15e-7 ≤ node1 i ^ 2 * gtab (i + 1) ∧ node1 (i + 1) * (gtab i - 71e-5) ≤ 1.0101
  --> a1 : 0 < nG;  a2 : gt 0 = 0;  a3 : 0 ≤ node1 nr1;  a4 : 1 ≤ node1 nr1 * gc 0;  a5 : gtab nr1 ≤ 71e-5
  unfold gtab at *
  --> h1 : ∀ i < nr1, 0 ≤ node1 i ∧ node1 (i + 1) - 15e-7 ≤ node1 i ^ 2 * gfun (node1 (i + 1)) ∧ node1 (i + 1) * (gfun (node1 i) - 71e-5) ≤ 1.0101
  --> a5 : gfun (node1 nr1) ≤ 71e-5
  have g0 : ∀ r, gc 0 ≤ gfun r := fun r => by
    --> hr : 0 < r✝  ⊢ gc 0 ≤ gfun r
    have := single_le_sum (f := fun g => gc g * exp (-gt g * r^2)) (fun g _ => mul_nonneg (gc_nn g) (exp_pos _).le) (mem_range.2 a1)
    --> this : gc 0 * rexp (-gt 0 * r ^ 2) ≤ ∑ x ∈ range nG, gc x * rexp (-gt x * r ^ 2)
    simp only [a2, neg_zero, zero_mul, exp_zero, mul_one] at this; /-> this : gc 0 ≤ ∑ x ∈ range nG, gc x * rexp (-gt x * r ^ 2) -/ exact this
  have gn := gc_nn 0
  --> gn : 0 ≤ gc 0
  rcases cell node1 nr1 r (by linarith) with h | ⟨i, hi, a, b⟩
  --> h : node1 nr1 ≤ r
  · have := gmono a3 h
    --> this : gfun r ≤ gfun (node1 nr1)
    have : 1/r ≤ gc 0 := by rw [div_le_iff₀ hr]; /-> ⊢ 1 ≤ gc 0 * r -/ nlinarith
    have : 0 < 1/r^2 := by positivity
    have : 0 < 1.0101/r := by positivity
    constructor <;> linarith [g0 r]
  --> i : ℕ;  hi : i < nr1;  a : node1 i ≤ r;  b : r ≤ node1 (i + 1)
  · obtain ⟨c, d, e⟩ := h1 i hi
    --> c : 0 ≤ node1 i;  d : node1 (i + 1) - 15e-7 ≤ node1 i ^ 2 * gfun (node1 (i + 1))
    --> e : node1 (i + 1) * (gfun (node1 i) - 71e-5) ≤ 1.0101
    have m1 := gmono c a
    --> m1 : gfun r ≤ gfun (node1 i)
    have m2 := gmono hr.le b
    --> m2 : gfun (node1 (i + 1)) ≤ gfun r
    have := gn.trans (g0 (node1 (i+1)))
    --> this : 0 ≤ gfun (node1 (i + 1))
    have : node1 i ^2 * gfun (node1 (i+1)) ≤ r^2 * gfun r := by gcongr
    constructor
    --> ⊢ 1 / r ≤ gfun r + 15e-7 * (1 / r ^ 2)
    · field_simp; /-> ⊢ r ≤ r ^ 2 * gfun r + 15e-7 -/ linarith
    --> ⊢ gfun r ≤ 1.0101 / r + 71e-5
    · rw [← sub_le_iff_le_add, le_div_iff₀ hr]
      --> ⊢ (gfun r - 71e-5) * r ≤ 1.0101
      rcases le_total (gfun r) 0.00071 with h | h <;> nlinarith
def KF (r : ℝ) : ℝ := 0.1 * exp (-0.0028 * r^2)
theorem u_bd (H : Grid.Facts) {r : ℝ} (hr : 0 < r) : 0 < UF r ∧ 1 ≤ UF r * (1/r + 0.001 - KF r) := by
  obtain ⟨-, -, ⟨h0, h1⟩, ⟨a1, a2, a3⟩, -⟩ := H
  --> h0 : node2 0 = 0
  --> h1 : ∀ i < nr2, 0 ≤ node2 i ∧ 0 < wlow (node2 i) (node2 (i + 1)) ∧ node2 (i + 1) ≤ wlow (node2 i) (node2 (i + 1)) * ulow (node2 i) (node2 (i + 1))
  --> a1 : 0 ≤ node2 nr2;  a2 : 0 < utail (node2 nr2)
  --> a3 : 1 ≤ utail (node2 nr2) * (1e-3 - 0.1 * rexp (-28e-4 * node2 nr2 ^ 2))
  have km : ∀ a, 0 ≤ a → a ≤ r → KF r ≤ KF a := fun a h h' =>
    mul_le_mul_of_nonneg_left (emono (by norm_num) h h') (by norm_num)
  rcases cell node2 nr2 r (by linarith) with h | ⟨i, hi, a, b⟩
  --> h : node2 nr2 ≤ r
  · have u : utail (node2 nr2) ≤ UF r := sum_le_sum fun g _ => by
      --> g : ℕ;  x✝ : g ∈ range nU
      --> ⊢ (if 0 < uc g then if ut g = 0 then uc g else 0 else uc g * rexp (-ut g * node2 nr2 ^ 2)) ≤ uc g * rexp (-ut g * r ^ 2)
      split_ifs with c d
      --> c : 0 < uc g;  d : ut g = 0  ⊢ uc g ≤ uc g * rexp (-ut g * r ^ 2)
      · simp [d]
      --> c : 0 < uc g;  d : ¬ut g = 0  ⊢ 0 ≤ uc g * rexp (-ut g * r ^ 2)
      · positivity
      --> c : ¬0 < uc g  ⊢ uc g * rexp (-ut g * node2 nr2 ^ 2) ≤ uc g * rexp (-ut g * r ^ 2)
      · exact mul_le_mul_of_nonpos_left (emono (ut_nn g) a1 h) (not_lt.1 c)
    have := km _ a1 h
    --> this : KF r ≤ KF (node2 nr2)
    have : 0 < 1/r := by positivity
    change 1 ≤ _ * (_ - KF _) at a3
    --> a3 : 1 ≤ utail (node2 nr2) * (1e-3 - KF (node2 nr2))
    exact ⟨by linarith, a3.trans (mul_le_mul u (by linarith) (by by_contra! q; nlinarith) (by linarith))⟩
  --> i : ℕ;  hi : i < nr2;  a : node2 i ≤ r;  b : r ≤ node2 (i + 1)
  · obtain ⟨c, d, e⟩ := h1 i hi
    --> c : 0 ≤ node2 i;  d : 0 < wlow (node2 i) (node2 (i + 1))
    --> e : node2 (i + 1) ≤ wlow (node2 i) (node2 (i + 1)) * ulow (node2 i) (node2 (i + 1))
    have u : ulow (node2 i) (node2 (i+1)) ≤ UF r := sum_le_sum fun g _ => by
      --> g : ℕ;  x✝ : g ∈ range nU
      --> ⊢ uc g * rexp (-ut g * (if 0 < uc g then node2 (i + 1) else node2 i) ^ 2) ≤ uc g * rexp (-ut g * r ^ 2)
      split_ifs with q
      --> q : 0 < uc g  ⊢ uc g * rexp (-ut g * node2 (i + 1) ^ 2) ≤ uc g * rexp (-ut g * r ^ 2)
      · exact mul_le_mul_of_nonneg_left (emono (ut_nn g) hr.le b) q.le
      --> q : ¬0 < uc g  ⊢ uc g * rexp (-ut g * node2 i ^ 2) ≤ uc g * rexp (-ut g * r ^ 2)
      · exact mul_le_mul_of_nonpos_left (emono (ut_nn g) c a) (not_lt.1 q)
    have p : 0 < ulow (node2 i) (node2 (i+1)) := by by_contra! q; /-> q : ulow (node2 i) (node2 (i + 1)) ≤ 0  ⊢ False -/ nlinarith
    have w : wlow (node2 i) (node2 (i+1)) ≤ 1 + r * 0.001 - r * KF r := by
      have := mul_le_mul b (km _ c a) (by unfold KF; positivity) (by linarith)
      --> this : r * KF r ≤ node2 (i + 1) * KF (node2 i)
      unfold wlow KF at *; linarith
    have := mul_le_mul w u p.le (by linarith)
    --> this : wlow (node2 i) (node2 (i + 1)) * ulow (node2 i) (node2 (i + 1)) ≤ (1 + r * 1e-3 - r * KF r) * UF r
    refine ⟨by linarith, ?_⟩
    --> ⊢ 1 ≤ UF r * (1 / r + 1e-3 - KF r)
    field_simp; /-> ⊢ r ≤ UF r * (1 + r * 1e-3 - r * KF r) -/ linarith
end HB
end
end

-- Module One
def One.Facts : Prop :=
  (∀ «m» : ℕ, «m» < ((4 : ℕ) * Numerics.«nY») → ((((Numerics.«pI» «m») % (2 : ℕ)) = ((«m» % (4 : ℕ)) % (2 : ℕ))) ∧ ((((Numerics.«pJ» «m») % (2 : ℕ)) = ((«m» % (4 : ℕ)) / (2 : ℕ))) ∧ (∀ «t» : ℕ, «t» < (8 : ℕ) → (((Numerics.«wo» (Numerics.«tW» «m» «t»)) = (if («t» = (0 : ℕ)) then (Numerics.«po» «m») else (0 : ℕ))) ∧ ((Numerics.«we» (Numerics.«tW» «m» «t»)) = (Numerics.«pe» «m»))))))) ∧
  True
section
noncomputable section
namespace HB
open QM Numerics Finset Real
open Gaussian HermiteGaussian
theorem mom_int {p : ℝ} (hp : 0 < p) (c m : ℝ) (k : ℕ) : Integrable fun x : ℝ => (x-c)^k * exp (-p*(x-m)^2) := by
  simpa [line] using integrable_line_mul (a := 0) (A := c) (i := k) (b := p) (B := m) (j := 0) (by simpa)
theorem mom_eq {p : ℝ} (hp : 0 < p) (c m : ℝ) (k : ℕ) :
    ∫ x : ℝ, (x-c)^k * exp (-p*(x-m)^2) = lin k 0 (m-c) (1/p/2) 1 0 * √(π/p) := by
  rw [← lin_eq (fun k => ∫ x : ℝ, (x-c)^k * exp (-p*(x-m)^2)) (m-c) (1/p/2) _ k]
  --> ⊢ lin k 0 (m - c) (1 / p / 2) 1 0 * ∫ (x : ℝ), (x - c) ^ 0 * rexp (-p * (x - m) ^ 2) = …
  · simp only [pow_zero, one_mul]
    --> ⊢ lin k 0 (m - c) (1 / p / 2) 1 0 * ∫ (x : ℝ), rexp (-p * (x - m) ^ 2) = …
    rw [integral_sub_right_eq_self (fun x => exp (-p*x^2)), integral_gaussian]
  --> ⊢ ∀ (n : ℕ), ∫ (x : ℝ), (x - c) ^ (n + 1) * rexp (-p * (x - m) ^ 2) = ((m - c) * ∫ (x : ℝ), (x - c) ^ n * rexp (-p * (x - m) ^ 2)) + 1 / p / 2 * ↑n * ∫ (x : ℝ), (x - c) ^ (n - 1) * rexp (-p * (x - m) ^ 2)
  intro n
  --> n : ℕ
  have I := fun k a => (mom_int hp c m k).const_mul a
  --> I : ∀ (k : ℕ) (a : ℝ), Integrable (fun x => a * ((x - c) ^ k * rexp (-p * (x - m) ^ 2))) volume
  have J := (I n (m-c)).fun_add (I (n-1) (1/p/2*n))
  --> J : Integrable (fun i => (m - c) * ((i - c) ^ n * rexp (-p * (i - m) ^ 2)) + 1 / p / 2 * ↑n * ((i - c) ^ (n - 1) * rexp (-p * (i - m) ^ 2))) volume
  have := integral_eq_zero_of_hasDerivAt_of_integrable (fun x => ?_) (J.sub' (mom_int hp c m (n+1))) (I n (1/p/2))
  --> this : ∫ (x : ℝ), (m - c) * ((x - c) ^ n * rexp (-p * (x - m) ^ 2)) + 1 / p / 2 * ↑n * ((x - c) ^ (n - 1) * rexp (-p * (x - m) ^ 2)) - (x - c) ^ (n + 1) * rexp (-p * (x - m) ^ 2) = 0
  · rw [integral_sub J (mom_int hp ..), integral_add (I ..) (I ..), integral_const_mul, integral_const_mul] at this
    --> this : (((m - c) * ∫ (a : ℝ), (a - c) ^ n * rexp (-p * (a - m) ^ 2)) + 1 / p / 2 * ↑n * ∫ (a : ℝ), (a - c) ^ (n - 1) * rexp (-p * (a - m) ^ 2)) - ∫ (a : ℝ), (a - c) ^ (n + 1) * rexp (-p * (a - m) ^ 2) = 0
    linarith
  --> x : ℝ
  --> ⊢ HasDerivAt (fun x => 1 / p / 2 * ((x - c) ^ n * rexp (-p * (x - m) ^ 2))) ((m - c) * ((x - c) ^ n * rexp (-p * (x - m) ^ 2)) + 1 / p / 2 * ↑n * ((x - c) ^ (n - 1) * rexp (-p * (x - m) ^ 2)) - …) x
  · refine (((((hasDerivAt_id' x).sub_const c).fun_pow n).mul ((((hasDerivAt_id' x).sub_const m).fun_pow 2).const_mul (-p)).exp).const_mul (1/p/2)).congr_deriv ?_
    --> ⊢ 1 / p / 2 * (↑n * (x - c) ^ (n - 1) * 1 * rexp (-p * (x - m) ^ 2) + (x - c) ^ n * (rexp (-p * (x - m) ^ 2) * (-p * (↑2 * (x - m) ^ (2 - 1) * 1)))) = … - …
    simp only [Nat.cast_ofNat, Nat.add_one_sub_one, pow_one]; field_simp; /-> ⊢ ↑n * (x - c) ^ (n - 1) + -(p * 2 * (x - m) * (x - c) ^ n) = p * 2 * (x - c) ^ n * (m - c) + ↑n * (x - c) ^ (n - 1) - p * 2 * (x - c) ^ (n + 1) -/ ring
def mo (v : ℝ) : ℕ → ℝ
  | 0 => 1
  | 1 => 0
  | n+2 => v * (n+1) * mo v n
theorem lin_mo (v k) : lin k 0 0 v 1 0 = mo v k := by
  simpa [mo] using lin_eq (mo v) 0 v (by rintro (_|n) <;> simp [mo]) k
theorem mo_sc (h : ℝ) : ∀ k, mo (h/2) k = h^(k/2) * mo (1/2) k
  | 0 => by simp [mo]
  | 1 => by simp [mo]
  | n+2 => by rw [mo, mo, mo_sc h n, Nat.add_div_right _ two_pos]; /-> ⊢ h / 2 * (↑n + 1) * (h ^ (n / 2) * mo (1 / 2) n) = h ^ (n / 2 + 1) * (1 / 2 * (↑n + 1) * mo (1 / 2) n) -/ ring
def wg (a z : ℝ) : Fn := fun x => exp (-a * ‖x - ctr z‖^2)
theorem wg_eq (a z x) : wg a z x = exp (-a * (x 0^2 + x 1^2 + (x 2 - z)^2)) := by
  simp [wg, EuclideanSpace.real_norm_sq_eq, Fin.sum_univ_three, ctr]
theorem gs_wg (e i j k x) : gs e i j k x = x 0^i * x 1^j * (x 2 - ez e)^k * wg (ex e) (ez e) x := by
  simp [gs, gto, wg, Fin.prod_univ_three, ctr]
theorem wga_nn (o g) : 0 ≤ wga o g := by
  unfold wga; /-> ⊢ 0 ≤ if 3 < o then 28e-4 else if g = 0 then 0 else if o = 1 then if g < 3 then 28e-4 else if g < 3 + nG then gt (g - 3) else gt (g - 3 - nG) else gt (min (g - 1) (nG - 1)) -/ split_ifs <;> first | exact gt_nn _ | norm_num
@[fun_prop] theorem tm_wg (o g z) : Tempered (wg (wga o g) z) :=
  (Tempered.id.sub (.const _)).gaussian (wga_nn o g)
def Wt (o : ℕ) : Fn := fun x => ∑ g ∈ range (olen o), wgc o g * wg (wga o g) (wgz o g) x
@[fun_prop] theorem tm_Wt (o) : Tempered (Wt o) := by unfold Wt; /-> ⊢ Tempered fun x => ∑ g ∈ range (olen o), wgc o g * wg (wga o g) (wgz o g) x -/ fun_prop
def wp (o e i j k : ℕ) : Fn := fun x => Wt o x * gs e i j k x
theorem t_wp (o e i j k) : Trial (wp o e i j k) := (t_gs ..).tempered_mul (tm_Wt o)
theorem mom1_eq {p : ℝ} (hp : 0 < p) (q r c : ℝ) (i j k : ℕ) :
    ∫ x : Space, x 0^i * x 1^j * (x 2-c)^k * exp (-p*(x 0^2+x 1^2+x 2^2)+2*q*x 2-r) = dfa i j * mom1 p q r c (i/2+j/2) k := by
  have := int3 (fun x => (x-0)^i * exp (-p*(x-0)^2)) (fun x => (x-0)^j * exp (-p*(x-0)^2)) (fun x => (x-c)^k * exp (-p*(x-q/p)^2))
  --> this : ∫ (x : Space), (x.ofLp 0 - 0) ^ i * rexp (-p * (x.ofLp 0 - 0) ^ 2) * ((x.ofLp 1 - 0) ^ j * rexp (-p * (x.ofLp 1 - 0) ^ 2)) * ((x.ofLp 2 - c) ^ k * rexp (-p * (x.ofLp 2 - q / p) ^ 2)) = ((∫ (x : ℝ), (x - 0) ^ i * rexp (-p * (x - 0) ^ 2)) * ∫ (x : ℝ), (x - 0) ^ j * rexp (-p * (x - 0) ^ 2)) * ∫ (x : ℝ), (x - c) ^ k * rexp (-p * (x - q / p) ^ 2)
  have := congrArg (exp (q*(q/p)-r) * ·) this
  --> this : rexp (q * (q / p) - r) * … = rexp (q * (q / p) - r) * (… * …)
  simp only [mom_eq hp] at this
  --> this : … = rexp (q * (q / p) - r) * (lin i 0 (0 - 0) (1 / p / 2) 1 0 * √(π / p) * (lin j 0 (0 - 0) (1 / p / 2) 1 0 * √(π / p)) * (lin k 0 (q / p - c) (1 / p / 2) 1 0 * √(π / p)))
  rw [← integral_const_mul] at this
  --> this : ∫ (a : Space), rexp (q * (q / p) - r) * ((a.ofLp 0 - 0) ^ i * rexp (-p * (a.ofLp 0 - 0) ^ 2) * ((a.ofLp 1 - 0) ^ j * rexp (-p * (a.ofLp 1 - 0) ^ 2)) * ((a.ofLp 2 - c) ^ k * rexp (-p * (a.ofLp 2 - q / p) ^ 2))) = …
  convert this using 1
  --> ⊢ … = ∫ (a : Space), rexp (q * (q / p) - r) * ((a.ofLp 0 - 0) ^ i * rexp (-p * (a.ofLp 0 - 0) ^ 2) * ((a.ofLp 1 - 0) ^ j * rexp (-p * (a.ofLp 1 - 0) ^ 2)) * ((a.ofLp 2 - c) ^ k * rexp (-p * (a.ofLp 2 - q / p) ^ 2)))
  · congr 1; ext x
    --> x : Space
    --> ⊢ … = rexp (q * (q / p) - r) * ((x.ofLp 0 - 0) ^ i * rexp (-p * (x.ofLp 0 - 0) ^ 2) * ((x.ofLp 1 - 0) ^ j * rexp (-p * (x.ofLp 1 - 0) ^ 2)) * ((x.ofLp 2 - c) ^ k * rexp (-p * (x.ofLp 2 - q / p) ^ 2)))
    rw [show -p*(x 0^2+x 1^2+x 2^2)+2*q*x 2-r = (q*(q/p)-r) + -p*(x 0-0)^2 + -p*(x 1-0)^2 + -p*(x 2-q/p)^2 by field_simp; /-> ⊢ p * (-(p * …) + x.ofLp 2 * 2 * q - r) = q ^ 2 - p * r + -(p ^ 2 * (x.ofLp 0 - 0) ^ 2) + -(p ^ 2 * (x.ofLp 1 - 0) ^ 2) + -(p * x.ofLp 2 - q) ^ 2 -/ ring]
    --> ⊢ … * rexp (q * (q / p) - r + -p * (x.ofLp 0 - 0) ^ 2 + -p * (x.ofLp 1 - 0) ^ 2 + -p * (x.ofLp 2 - q / p) ^ 2) = …
    simp only [exp_add, sub_zero]; /-> ⊢ … * (rexp (q * (q / p) - r) * rexp (-p * x.ofLp 0 ^ 2) * rexp (-p * x.ofLp 1 ^ 2) * rexp (-p * (x.ofLp 2 - q / p) ^ 2)) = rexp (q * (q / p) - r) * (x.ofLp 0 ^ i * rexp (-p * x.ofLp 0 ^ 2) * (x.ofLp 1 ^ j * rexp (-p * x.ofLp 1 ^ 2)) * …) -/ ring
  --> ⊢ … = rexp (q * (q / p) - r) * (lin i 0 (0 - 0) (1 / p / 2) 1 0 * √(π / p) * (lin j 0 (0 - 0) (1 / p / 2) 1 0 * √(π / p)) * (lin k 0 (q / p - c) (1 / p / 2) 1 0 * √(π / p)))
  · simp only [dfa, mom1, sub_self, lin_mo, mo_sc (1/p), mul_one_div]
    --> ⊢ mo (1 / 2) i * mo (1 / 2) j * (rexp (q * (q / p) - r) * (π / p * √(π / p)) * (1 / p) ^ (i / 2 + j / 2) * lin k 0 (q / p - c) (1 / p / 2) 1 0) = rexp (q * (q / p) - r) * ((1 / p) ^ (i / 2) * mo (1 / 2) i * √(π / p) * ((1 / p) ^ (j / 2) * mo (1 / 2) j * √(π / p)) * …)
    have := Real.mul_self_sqrt (show 0 ≤ π/p by positivity)
    --> this : √(π / p) * √(π / p) = π / p
    generalize √(π/p) = s at *
    --> s : ℝ
    --> this✝ : ∫ (a : Space), rexp (q * (q / p) - r) * ((a.ofLp 0 - 0) ^ i * rexp (-p * (a.ofLp 0 - 0) ^ 2) * ((a.ofLp 1 - 0) ^ j * rexp (-p * (a.ofLp 1 - 0) ^ 2)) * ((a.ofLp 2 - c) ^ k * rexp (-p * (a.ofLp 2 - q / p) ^ 2))) = rexp (q * (q / p) - r) * (lin i 0 (0 - 0) (1 / p / 2) 1 0 * s * (lin j 0 (0 - 0) (1 / p / 2) 1 0 * s) * (lin k 0 (q / p - c) (1 / p / 2) 1 0 * s))
    --> this : s * s = π / p
    --> ⊢ mo (1 / 2) i * mo (1 / 2) j * (rexp (q * (q / p) - r) * (π / p * s) * (1 / p) ^ (i / 2 + j / 2) * lin k 0 (q / p - c) (1 / p / 2) 1 0) = rexp (q * (q / p) - r) * ((1 / p) ^ (i / 2) * mo (1 / 2) i * s * ((1 / p) ^ (j / 2) * mo (1 / 2) j * s) * (lin k 0 (q / p - c) (1 / p / 2) 1 0 * s))
    rw [← this]; /-> ⊢ mo (1 / 2) i * mo (1 / 2) j * (rexp (q * (q / p) - r) * (s * s * s) * (1 / p) ^ (i / 2 + j / 2) * lin k 0 (q / p - c) (1 / p / 2) 1 0) = … -/ ring
theorem mom_ok (o u e f i j k) : ip (wp o e i j k) (wp u f 0 0 0) = dfa i j * mom o u e f (i/2+j/2) k := by
  unfold mom; extract_lets p q r t
  --> p q r : ℝ;  t : ℕ → ℕ → ℝ
  --> ⊢ ip (wp o e i j k) (wp u f 0 0 0) = dfa i j * if o = u then ∑ g ∈ range (olen o), (t g g + 2 * ∑ h ∈ range g, t g h) else ∑ g ∈ range (olen o), ∑ h ∈ range (olen u), t g h
  trans dfa i j * ∑ g ∈ range (olen o), ∑ h ∈ range (olen u), t g h
  swap
  --> ⊢ dfa i j * … = dfa i j * if o = u then ∑ g ∈ range (olen o), (t g g + 2 * ∑ h ∈ range g, t g h) else ∑ g ∈ range (olen o), ∑ h ∈ range (olen u), t g h
  · split_ifs with h
    --> h : o = u  ⊢ … = dfa i j * …
    · subst h; rw [tri]; intro g _ h _
      --> g : ℕ;  a✝¹ : g < olen o;  h : ℕ;  a✝ : h < olen o  ⊢ t g h = t h g
      simp only [t, add_comm (wga o g), add_comm (wg1 o g), add_comm (wg2 o g), mul_comm (wgc o g)]
    --> h : ¬o = u  ⊢ … = dfa i j * …
    · rfl
  --> ⊢ ip (wp o e i j k) (wp u f 0 0 0) = dfa i j * ∑ g ∈ range (olen o), ∑ h ∈ range (olen u), t g h
  have E : ∀ o e i j k, wp o e i j k = lc (range (olen o)) (wgc o) fun g x => wg (wga o g) (wgz o g) x * gs e i j k x := by
    intros; ext x; /-> x : Space  ⊢ wp o✝ e✝ i✝ j✝ k✝ x = lc (range (olen o✝)) (wgc o✝) (fun g x => wg (wga o✝ g) (wgz o✝ g) x * gs e✝ i✝ j✝ k✝ x) x -/ simp only [wp, Wt, lc, sum_mul, mul_assoc]
  have T : ∀ o e i j k g, Trial fun x => wg (wga o g) (wgz o g) x * gs e i j k x := fun _ _ _ _ _ _ => (t_gs ..).tempered_mul (tm_wg ..)
  rw [E o, ip_l (T _ _ _ _ _) (t_wp ..), E, mul_sum]; refine sc fun g _ => ?_
  --> g : ℕ;  x✝ : g < olen o
  --> ⊢ wgc o g * ip (fun x => wg (wga o g) (wgz o g) x * gs e i j k x) (lc (range (olen u)) (wgc u) fun g x => wg (wga u g) (wgz u g) x * gs f 0 0 0 x) = dfa i j * ∑ h ∈ range (olen u), t g h
  rw [ip_r (T _ _ _ _ _) (T ..), mul_sum, mul_sum]; refine sc fun h _ => ?_
  --> h : ℕ;  x✝ : h < olen u
  --> ⊢ wgc o g * (wgc u h * ip … fun x => wg (wga u h) (wgz u h) x * gs f 0 0 0 x) = dfa i j * t g h
  simp only [t]
  --> ⊢ … = dfa i j * (wgc o g * wgc u h * mom1 (p + (wga o g + wga u h)) (q + (wg1 o g + wg1 u h)) (r + (wg2 o g + wg2 u h)) (ez e) (i / 2 + j / 2) k)
  rw [mul_left_comm (dfa i j), ← mom1_eq (by simp only [p]; linarith [ex_pos e, ex_pos f, wga_nn o g, wga_nn u h]), ← mul_assoc, ip]
  --> ⊢ wgc o g * wgc u h * ∫ (x : Space), … * (wg (wga u h) (wgz u h) x * gs f 0 0 0 x) = wgc o g * wgc u h * ∫ (x : Space), x.ofLp 0 ^ i * x.ofLp 1 ^ j * (x.ofLp 2 - ez e) ^ k * rexp (-(p + (wga o g + wga u h)) * (x.ofLp 0 ^ 2 + x.ofLp 1 ^ 2 + x.ofLp 2 ^ 2) + 2 * (q + (wg1 o g + wg1 u h)) * x.ofLp 2 - (r + (wg2 o g + wg2 u h)))
  congr 2; ext x
  --> x : Space
  --> ⊢ wg (wga o g) (wgz o g) x * gs e i j k x * (wg (wga u h) (wgz u h) x * gs f 0 0 0 x) = x.ofLp 0 ^ i * x.ofLp 1 ^ j * (x.ofLp 2 - ez e) ^ k * rexp (-(p + (wga o g + wga u h)) * (x.ofLp 0 ^ 2 + x.ofLp 1 ^ 2 + x.ofLp 2 ^ 2) + 2 * (q + (wg1 o g + wg1 u h)) * x.ofLp 2 - (r + (wg2 o g + wg2 u h)))
  trans x 0^i * x 1^j * (x 2-ez e)^k * (wg (wga o g) (wgz o g) x * wg (wga u h) (wgz u h) x * wg (ex e) (ez e) x * wg (ex f) (ez f) x)
  --> ⊢ … = … * (wg (wga o g) (wgz o g) x * wg (wga u h) (wgz u h) x * wg (ex e) (ez e) x * wg (ex f) (ez f) x)
  · simp only [gs_wg]; /-> ⊢ wg (wga o g) (wgz o g) x * (… * wg (ex e) (ez e) x) * (wg (wga u h) (wgz u h) x * (x.ofLp 0 ^ 0 * x.ofLp 1 ^ 0 * (x.ofLp 2 - ez f) ^ 0 * wg (ex f) (ez f) x)) = x.ofLp 0 ^ i * x.ofLp 1 ^ j * (x.ofLp 2 - ez e) ^ k * … -/ ring
  --> ⊢ … * (wg (wga o g) (wgz o g) x * wg (wga u h) (wgz u h) x * wg (ex e) (ez e) x * wg (ex f) (ez f) x) = x.ofLp 0 ^ i * x.ofLp 1 ^ j * (x.ofLp 2 - ez e) ^ k * …
  · simp only [wg_eq, ← exp_add, p, q, r, wg1, wg2]; congr 2; ring
def cA : Space := ctr 0
def cB : Space := ctr (-7.929)
theorem Wt2 (x) : Wt 2 x = 0.1254 - 4 * gfun ‖x-cA‖ := by
  rw [Wt, show olen 2 = 1+nG by simp [olen], sum_range_add, gfun, mul_sum, sub_eq_add_neg, ← sum_neg_distrib]
  --> ⊢ ∑ x_1 ∈ range 1, wgc 2 x_1 * wg (wga 2 x_1) (wgz 2 x_1) x + ∑ x_1 ∈ range nG, wgc 2 (1 + x_1) * wg (wga 2 (1 + x_1)) (wgz 2 (1 + x_1)) x = 0.1254 + ∑ x_1 ∈ range nG, -(4 * (gc x_1 * rexp (-gt x_1 * ‖x - cA‖ ^ 2)))
  congr 1
  --> ⊢ ∑ x_1 ∈ range 1, wgc 2 x_1 * wg (wga 2 x_1) (wgz 2 x_1) x = 0.1254
  · simp [wgc, occ, wga, wg]
  --> ⊢ ∑ x_1 ∈ range nG, wgc 2 (1 + x_1) * wg (wga 2 (1 + x_1)) (wgz 2 (1 + x_1)) x = ∑ x_1 ∈ range nG, -(4 * (gc x_1 * rexp (-gt x_1 * ‖x - cA‖ ^ 2)))
  · refine sc fun g h => ?_
    --> g : ℕ;  h : g < nG
    --> ⊢ wgc 2 (1 + g) * wg (wga 2 (1 + g)) (wgz 2 (1 + g)) x = -(4 * (gc g * rexp (-gt g * ‖x - cA‖ ^ 2)))
    simp [wgc, wga, wg, wgz, cz, cA, show min g (nG-1) = g by omega, mul_assoc]
theorem Wt3 (x) : Wt 3 x = 0.06253 - 2 * gfun ‖x-cB‖ := by
  rw [Wt, show olen 3 = 1+nG by simp [olen], sum_range_add, gfun, mul_sum, sub_eq_add_neg, ← sum_neg_distrib]
  --> ⊢ ∑ x_1 ∈ range 1, wgc 3 x_1 * wg (wga 3 x_1) (wgz 3 x_1) x + ∑ x_1 ∈ range nG, wgc 3 (1 + x_1) * wg (wga 3 (1 + x_1)) (wgz 3 (1 + x_1)) x = 6253e-5 + ∑ x_1 ∈ range nG, -(2 * (gc x_1 * rexp (-gt x_1 * ‖x - cB‖ ^ 2)))
  congr 1
  --> ⊢ ∑ x_1 ∈ range 1, wgc 3 x_1 * wg (wga 3 x_1) (wgz 3 x_1) x = 6253e-5
  · simp [wgc, occ, wga, wg]
  --> ⊢ ∑ x_1 ∈ range nG, wgc 3 (1 + x_1) * wg (wga 3 (1 + x_1)) (wgz 3 (1 + x_1)) x = ∑ x_1 ∈ range nG, -(2 * (gc x_1 * rexp (-gt x_1 * ‖x - cB‖ ^ 2)))
  · refine sc fun g h => ?_
    --> g : ℕ;  h : g < nG
    --> ⊢ wgc 3 (1 + g) * wg (wga 3 (1 + g)) (wgz 3 (1 + g)) x = -(2 * (gc g * rexp (-gt g * ‖x - cB‖ ^ 2)))
    simp [wgc, wga, wg, wgz, cz, cB, show min g (nG-1) = g by omega, mul_assoc]
def SF (x : Space) : ℝ := 4 * KF ‖x-cA‖ + 2 * KF ‖x-cB‖
theorem Wt1 (x) : Wt 1 x = Wt 2 x + Wt 3 x + SF x := by
  trans (0.18793 + SF x) + (-4 * gfun ‖x-cA‖ + -2 * gfun ‖x-cB‖)
  swap
  --> ⊢ 0.18793 + SF x + (-4 * gfun ‖x - cA‖ + -2 * gfun ‖x - cB‖) = Wt 2 x + Wt 3 x + SF x
  · rw [Wt2, Wt3]; /-> ⊢ … = 0.1254 - 4 * gfun ‖x - cA‖ + (6253e-5 - 2 * gfun ‖x - cB‖) + SF x -/ ring
  --> ⊢ Wt 1 x = 0.18793 + SF x + (-4 * gfun ‖x - cA‖ + -2 * gfun ‖x - cB‖)
  rw [Wt, show olen 1 = 3+(nG+nG) by simp [olen], sum_range_add, sum_range_add _ nG]
  --> ⊢ ∑ x_1 ∈ range 3, wgc 1 x_1 * wg (wga 1 x_1) (wgz 1 x_1) x + (∑ x_1 ∈ range nG, wgc 1 (3 + x_1) * wg (wga 1 (3 + x_1)) (wgz 1 (3 + x_1)) x + ∑ x_1 ∈ range nG, wgc 1 (3 + (nG + x_1)) * wg (wga 1 (3 + (nG + x_1))) (wgz 1 (3 + (nG + x_1))) x) = …
  simp only [gfun, mul_sum]
  --> ⊢ … = 0.18793 + SF x + (∑ i ∈ range nG, -4 * (gc i * rexp (-gt i * ‖x - cA‖ ^ 2)) + ∑ i ∈ range nG, -2 * (gc i * rexp (-gt i * ‖x - cB‖ ^ 2)))
  refine congrArg₂ _ ?_ (congrArg₂ _ (sc fun g h => ?_) (sc fun g h => ?_))
  --> ⊢ ∑ x_1 ∈ range 3, wgc 1 x_1 * wg (wga 1 x_1) (wgz 1 x_1) x = 0.18793 + SF x
  · simp [sum_range_succ, wgc, occ, wga, wg, wgz, cz, SF, KF, cA, cB, show 1 < 3+nG by omega]; /-> ⊢ 0.18793 + 0.4 * rexp (-(28e-4 * ‖x - ctr 0‖ ^ 2)) + 0.2 * rexp (-(28e-4 * ‖x - ctr (-7.929)‖ ^ 2)) = 0.18793 + (4 * (0.1 * rexp (-(28e-4 * ‖x - ctr 0‖ ^ 2))) + 2 * (0.1 * rexp (-(28e-4 * ‖x - ctr (-7.929)‖ ^ 2)))) -/ ring
  --> g : ℕ;  h : g < nG
  --> ⊢ wgc 1 (3 + g) * wg (wga 1 (3 + g)) (wgz 1 (3 + g)) x = -4 * (gc g * rexp (-gt g * ‖x - cA‖ ^ 2))
  · simp [wgc, wga, wg, wgz, cz, cA, h, h.not_ge, mul_assoc, show ∀ g, 3+g ≠ 1 by omega, show ∀ g, 3+g ≠ 2 by omega]
  --> g : ℕ;  h : g < nG
  --> ⊢ wgc 1 (3 + (nG + g)) * wg (wga 1 (3 + (nG + g))) (wgz 1 (3 + (nG + g))) x = -2 * (gc g * rexp (-gt g * ‖x - cB‖ ^ 2))
  · simp [wgc, wga, wg, wgz, cz, cB, mul_assoc, show ∀ g, 3+g ≠ 1 by omega, show ∀ g, 3+g ≠ 2 by omega]
theorem lin_sh {p : ℝ} (hp : 0 < p) (u d : ℝ) (k) : lin k 0 (u+d) (1/p/2) 1 0 = ∑ j ∈ range (k+1), bin k j * d^(k-j) * lin j 0 u (1/p/2) 1 0 := by
  apply mul_right_cancel₀ (b := √(π/p)) (by positivity)
  --> ⊢ lin k 0 (u + d) (1 / p / 2) 1 0 * √(π / p) = (∑ j ∈ range (k + 1), …) * √(π / p)
  have a := mom_eq hp (-d) u k
  --> a : ∫ (x : ℝ), (x - -d) ^ k * rexp (-p * (x - u) ^ 2) = lin k 0 (u - -d) (1 / p / 2) 1 0 * √(π / p)
  have b := mom_eq hp 0 u
  --> b : ∀ (k : ℕ), ∫ (x : ℝ), (x - 0) ^ k * rexp (-p * (x - u) ^ 2) = lin k 0 (u - 0) (1 / p / 2) 1 0 * √(π / p)
  simp only [sub_neg_eq_add, sub_zero] at a b
  --> a : ∫ (x : ℝ), (x + d) ^ k * rexp (-p * (x - u) ^ 2) = lin k 0 (u + d) (1 / p / 2) 1 0 * √(π / p)
  --> b : ∀ (k : ℕ), ∫ (x : ℝ), x ^ k * rexp (-p * (x - u) ^ 2) = lin k 0 u (1 / p / 2) 1 0 * √(π / p)
  simp only [← a, sum_mul, mul_assoc _ (lin ..), ← b, ← integral_const_mul]
  --> ⊢ ∫ (x : ℝ), (x + d) ^ k * rexp (-p * (x - u) ^ 2) = ∑ x ∈ range (k + 1), ∫ (a : ℝ), bin k x * d ^ (k - x) * (a ^ x * rexp (-p * (a - u) ^ 2))
  rw [← integral_finsetSum _ fun j _ => by simpa only [sub_zero] using (mom_int hp 0 u j).const_mul _]
  --> ⊢ … = ∫ (a : ℝ), ∑ i ∈ range (k + 1), bin k i * d ^ (k - i) * (a ^ i * rexp (-p * (a - u) ^ 2))
  congr 1; ext x; rw [add_pow, sum_mul]; /-> x : ℝ  ⊢ ∑ i ∈ range (k + 1), x ^ i * d ^ (k - i) * ↑(k.choose i) * rexp (-p * (x - u) ^ 2) = ∑ i ∈ range (k + 1), bin k i * d ^ (k - i) * (x ^ i * rexp (-p * (x - u) ^ 2)) -/ exact sc fun _ _ => by unfold bin; /-> x✝ : x✝¹ < k + 1  ⊢ x ^ x✝¹ * d ^ (k - x✝¹) * ↑(k.choose x✝¹) * rexp (-p * (x - u) ^ 2) = ↑(k.choose x✝¹) * d ^ (k - x✝¹) * (x ^ x✝¹ * rexp (-p * (x - u) ^ 2)) -/ ring
theorem mo_odd (v) : ∀ k, ¬ k%2 = 0 → mo v k = 0
  | 0, h => by omega
  | 1, _ => rfl
  | n+2, h => by rw [mo, mo_odd v n (by omega), mul_zero]
theorem mom1_sh {p : ℝ} (hp : 0 < p) (q r c z : ℝ) (n k) : mom1 p q r c n k = ∑ j ∈ range (k+1), bin k j * (z-c)^(k-j) *
    ∑ i ∈ range (j+1), bin j i * dfa i 0 * (q-p*z)^(j-i) * (pw0 p q r (n+(j-i)+i/2) * (π*√π)) := by
  simp only [mom1, pw0]
  --> ⊢ rexp (q * (q * (1 / p)) - r) * (π * (1 / p) * √(π * (1 / p))) * (1 / p) ^ n * lin k 0 (q * (1 / p) - c) (1 / p / 2) 1 0 = ∑ j ∈ range (k + 1), bin k j * (z - c) ^ (k - j) * ∑ i ∈ range (j + 1), … * (rexp (q * (q * (1 / p)) - r) * √(1 / p) * (1 / p) ^ (n + (j - i) + i / 2 + 1) * (π * √π))
  rw [show q*(1/p)-c = 0+(q-p*z)*(1/p)+(z-c) by field_simp; ring, lin_sh hp, mul_sum]; refine sc fun j _ => ?_
  --> j : ℕ;  x✝ : j < k + 1
  --> ⊢ … * (bin k j * (z - c) ^ (k - j) * lin j 0 (0 + (q - p * z) * (1 / p)) (1 / p / 2) 1 0) = …
  rw [lin_sh hp]; simp only [mul_sum]; refine sc fun i _ => ?_
  --> i : ℕ;  x✝ : i < j + 1
  --> ⊢ … * (bin k j * (z - c) ^ (k - j) * (bin j i * ((q - p * z) * (1 / p)) ^ (j - i) * lin i 0 0 (1 / p / 2) 1 0)) = bin k j * (z - c) ^ (k - j) * (… * …)
  simp only [dfa, lin_mo, mo_sc (1/p), mo, sqrt_mul pi_pos.le, mul_pow]; /-> ⊢ rexp (q * (q * (1 / p)) - r) * (π * (1 / p) * (√π * √(1 / p))) * (1 / p) ^ n * (bin k j * (z - c) ^ (k - j) * (bin j i * ((q - p * z) ^ (j - i) * (1 / p) ^ (j - i)) * ((1 / p) ^ (i / 2) * mo (1 / 2) i))) = bin k j * (z - c) ^ (k - j) * (bin j i * (mo (1 / 2) i * 1) * (q - p * z) ^ (j - i) * …) -/ ring
theorem momf_ok {o} (ho : o = 2 ∨ o = 3) (u e f n k) : momf o u e f n k = mom o u e f n k := by
  have z : ∀ g, wgz o g = cz (o-2) := by rcases ho with rfl | rfl <;> simp [wgz]
  have a : ∀ h n, pwg o u e f h n = pw1 o u e f h n := fun h n => by
    --> h : ℕ  ⊢ pwg o u e f h n = pw1 o u e f h n
    unfold pwg; split_ifs with c
    --> c : 2 ≤ o ∧ o ≤ u ∧ u ≤ 3 ∧ f ≤ e ∧ n ≤ edg e + edg f  ⊢ pwt e f (o + u - 4) h n = pw1 o u e f h n
    · rw [pwt, if_pos c.2.2.2]; /-> ⊢ pw1 (2 + (o + u - 4) / 2) (2 + (o + u - 4 + 1) / 2) e f h n = pw1 o u e f h n -/ congr 1 <;> omega
    --> c : ¬(2 ≤ o ∧ o ≤ u ∧ u ≤ 3 ∧ f ≤ e ∧ n ≤ edg e + edg f)  ⊢ pw1 o u e f h n = pw1 o u e f h n
    · rfl
  unfold mom; extract_lets p q r t
  --> p q r : ℝ;  t : ℕ → ℕ → ℝ
  --> ⊢ momf o u e f n k = if o = u then ∑ g ∈ range (olen o), (t g g + 2 * ∑ h ∈ range g, t g h) else ∑ g ∈ range (olen o), ∑ h ∈ range (olen u), t g h
  trans ∑ g ∈ range (olen o), ∑ h ∈ range (olen u), t g h
  swap
  --> ⊢ … = if o = u then ∑ g ∈ range (olen o), (t g g + 2 * ∑ h ∈ range g, t g h) else ∑ g ∈ range (olen o), ∑ h ∈ range (olen u), t g h
  · split_ifs with h
    --> h : o = u
    --> ⊢ ∑ g ∈ range (olen o), ∑ h ∈ range (olen u), t g h = ∑ g ∈ range (olen o), (t g g + 2 * ∑ h ∈ range g, t g h)
    · subst h; rw [tri]; intro g _ h _
      --> a : ∀ (h n : ℕ), pwg o o e f h n = pw1 o o e f h n;  g : ℕ;  a✝¹ : g < olen o;  h : ℕ
      --> a✝ : h < olen o  ⊢ t g h = t h g
      simp only [t, add_comm (wga o g), add_comm (wg1 o g), add_comm (wg2 o g), mul_comm (wgc o g)]
    --> h : ¬o = u
    --> ⊢ ∑ g ∈ range (olen o), ∑ h ∈ range (olen u), t g h = ∑ g ∈ range (olen o), ∑ h ∈ range (olen u), t g h
    · rfl
  --> ⊢ momf o u e f n k = ∑ g ∈ range (olen o), ∑ h ∈ range (olen u), t g h
  have P : ∀ g h, 0 < p + (wga o g + wga u h) := fun g h => by simp only [p]; /-> g h : ℕ  ⊢ 0 < ex e + ex f + (wga o g + wga u h) -/ linarith [ex_pos e, ex_pos f, wga_nn o g, wga_nn u h]
  simp only [t, mom1_sh (P _ _) _ _ _ (cz (o-2)), mul_sum]
  --> ⊢ momf o u e f n k = ∑ x ∈ range (olen o), ∑ x_1 ∈ range (olen u), ∑ x_2 ∈ range (k + 1), ∑ i ∈ range (x_2 + 1), wgc o x * wgc u x_1 * (bin k x_2 * (cz (o - 2) - ez e) ^ (k - x_2) * (bin x_2 i * dfa i 0 * (q + (wg1 o x + wg1 u x_1) - (p + (wga o x + wga u x_1)) * cz (o - 2)) ^ (x_2 - i) * (pw0 (p + (wga o x + wga u x_1)) (q + (wg1 o x + wg1 u x_1)) (r + (wg2 o x + wg2 u x_1)) (n + (x_2 - i) + i / 2) * (π * √π))))
  rw [sum_comm_cycle]; refine sc fun j hj => ?_
  --> j : ℕ;  hj : j < k + 1  ⊢ (long)
  split_ifs with c
  swap
  --> c : ¬(j = k ∨ cen e ≠ o - 2)
  --> ⊢ 0 = ∑ x ∈ range (olen o), ∑ y ∈ range (olen u), ∑ i ∈ range (j + 1), wgc o x * wgc u y * (bin k j * (cz (o - 2) - ez e) ^ (k - j) * (bin j i * dfa i 0 * (q + (wg1 o x + wg1 u y) - (p + (wga o x + wga u y)) * cz (o - 2)) ^ (j - i) * (pw0 (p + (wga o x + wga u y)) (q + (wg1 o x + wg1 u y)) (r + (wg2 o x + wg2 u y)) (n + (j - i) + i / 2) * (π * √π))))
  · simp [ez, show cen e = o-2 by omega, show k-j ≠ 0 by omega]
  --> c : j = k ∨ cen e ≠ o - 2  ⊢ (long)
  rw [sum_comm, mul_sum]; refine sc fun h _ => ?_
  --> h : ℕ;  x✝ : h < olen u
  --> ⊢ bin k j * (wgz o 0 - ez e) ^ (k - j) * (wgc u h * pw2 o u e f h n j) = ∑ x ∈ range (olen o), ∑ i ∈ range (j + 1), wgc o x * wgc u h * (bin k j * (cz (o - 2) - ez e) ^ (k - j) * (bin j i * dfa i 0 * (q + (wg1 o x + wg1 u h) - (p + (wga o x + wga u h)) * cz (o - 2)) ^ (j - i) * (pw0 (p + (wga o x + wga u h)) (q + (wg1 o x + wg1 u h)) (r + (wg2 o x + wg2 u h)) (n + (j - i) + i / 2) * (π * √π))))
  simp only [pw2, mul_sum, a]; rw [sum_comm]; refine sc fun i _ => ?_
  --> i : ℕ;  x✝ : i < j + 1
  --> ⊢ … * (wgc u h * if i % 2 = 0 then bin j i * dfa i 0 * (ex e * (ez e - wgz o 0) + ex f * (ez f - wgz o 0) + wga u h * (wgz u h - wgz o 0)) ^ (j - i) * pw1 o u e f h (n + (j - i) + i / 2) else 0) = ∑ x ∈ range (olen o), …
  split_ifs with c
  swap
  --> c : ¬i % 2 = 0  ⊢ … * (wgc u h * 0) = …
  · simp [dfa, lin_mo, mo_odd _ _ c]
  --> c : i % 2 = 0  ⊢ … * (wgc u h * (… * pw1 o u e f h (n + (j - i) + i / 2))) = …
  simp only [pw1, sum_mul, mul_sum]; refine sc fun g _ => ?_
  --> g : ℕ;  x✝ : g < olen o  ⊢ (long)
  rw [show q + (wg1 o g + wg1 u h) - (p + (wga o g + wga u h)) * cz (o-2) = ex e * (ez e - wgz o 0) + ex f * (ez f - wgz o 0) + wga u h * (wgz u h - wgz o 0) by
    simp only [p, q, wg1, z]; /-> ⊢ ex e * ez e + ex f * ez f + (wga o g * cz (o - 2) + wga u h * wgz u h) - (ex e + ex f + (wga o g + wga u h)) * cz (o - 2) = ex e * (ez e - cz (o - 2)) + ex f * (ez f - cz (o - 2)) + wga u h * (wgz u h - cz (o - 2)) -/ ring]
  simp only [p, q, r, add_comm (wga o g), add_comm (wg1 o g), add_comm (wg2 o g), ← add_assoc, z]; ring
theorem momb_ok (o u e f i j k) : dfa i j * momb o u e f (i/2+j/2) k = ip (wp o e i j k) (wp u f 0 0 0) := by
  have s : ∀ o u, ip (wp o e i j k) (wp u f 0 0 0) = ip (wp u e i j k) (wp o f 0 0 0) := fun o u => by
    --> ⊢ ip (wp o e i j k) (wp u f 0 0 0) = ip (wp u e i j k) (wp o f 0 0 0)
    unfold ip wp; congr 1; ext x; /-> x : Space  ⊢ Wt o x * gs e i j k x * (Wt u x * gs f 0 0 0 x) = Wt u x * gs e i j k x * (Wt o x * gs f 0 0 0 x) -/ ring
  have a : ∀ o u n, moma o u e f n k = mom o u e f n k := fun o u n => by
    --> n : ℕ  ⊢ moma o u e f n k = mom o u e f n k
    unfold moma; split_ifs; /-> h✝ : 2 ≤ o ∧ o ≤ u ∧ u ≤ 3  ⊢ momf o u e f n k = mom o u e f n k -/ exacts [momf_ok (by omega) .., rfl]
  have b : ∀ o u, dfa i j * moms o u e f (i/2+j/2) k = ip (wp o e i j k) (wp u f 0 0 0) := fun o u => by
    --> ⊢ dfa i j * moms o u e f (i / 2 + j / 2) k = ip (wp o e i j k) (wp u f 0 0 0)
    rw [moms, a, ← mom_ok]; rcases le_total o u with h | h <;> simp [h]; /-> h : u ≤ o  ⊢ ip (wp u e i j k) (wp o f 0 0 0) = ip (wp o e i j k) (wp u f 0 0 0) -/ exact s _ _
  have w : ∀ e i j k, wp 1 e i j k = lc (range 4) (fun _ => 1) fun a => wp (2+a) e i j k := fun e i j k => by
    --> s : ∀ (o u : ℕ), ip (wp o e✝ i✝ j✝ k✝) (wp u f 0 0 0) = ip (wp u e✝ i✝ j✝ k✝) (wp o f 0 0 0)
    --> a : ∀ (o u n : ℕ), moma o u e✝ f n k✝ = mom o u e✝ f n k✝
    --> b : ∀ (o u : ℕ), dfa i✝ j✝ * moms o u e✝ f (i✝ / 2 + j✝ / 2) k✝ = ip (wp o e✝ i✝ j✝ k✝) (wp u f 0 0 0)
    --> ⊢ wp 1 e i j k = lc (range 4) (fun x => 1) fun a => wp (2 + a) e i j k
    ext x
    --> x : Space  ⊢ wp 1 e i j k x = lc (range 4) (fun x => 1) (fun a => wp (2 + a) e i j k) x
    have : SF x = Wt 4 x + Wt 5 x := by simp [Wt, olen, wgc, wga, wgz, wg, cz, SF, KF, cA, cB]; /-> ⊢ 4 * (0.1 * rexp (-(28e-4 * ‖x - ctr 0‖ ^ 2))) + 2 * (0.1 * rexp (-(28e-4 * ‖x - ctr (-7.929)‖ ^ 2))) = 0.4 * rexp (-(28e-4 * ‖x - ctr 0‖ ^ 2)) + 0.2 * rexp (-(28e-4 * ‖x - ctr (-7.929)‖ ^ 2)) -/ ring
    simp [lc, sum_range_succ, wp, Wt1, this]; /-> ⊢ (Wt 2 x + Wt 3 x + (Wt 4 x + Wt 5 x)) * gs e i j k x = Wt 2 x * gs e i j k x + Wt 3 x * gs e i j k x + Wt 4 x * gs e i j k x + Wt 5 x * gs e i j k x -/ ring
  --> w : ∀ (e i j k : ℕ), wp 1 e i j k = lc (range 4) (fun x => 1) fun a => wp (2 + a) e i j k
  unfold momb; rw [tri 4 (fun a b => moms (2+a) (2+b) e f _ k) fun a _ b _ => by rw [moms, min_comm, max_comm, moms]]
  --> ⊢ (dfa i j * if o = 1 then if u = 1 then ∑ i_1 ∈ range 4, ∑ j_1 ∈ range 4, moms (2 + i_1) (2 + j_1) e f (i / 2 + j / 2) k else ∑ a ∈ range 4, moms (2 + a) u e f (i / 2 + j / 2) k else if u = 1 then ∑ b ∈ range 4, moms o (2 + b) e f (i / 2 + j / 2) k else moms o u e f (i / 2 + j / 2) k) = ip (wp o e i j k) (wp u f 0 0 0)
  split_ifs with c d d
  --> c : o = 1;  d : u = 1  ⊢ dfa i j * … = ip (wp o e i j k) (wp u f 0 0 0)
  · rw [c, d, w e, ip_l (fun _ => t_wp ..) (t_wp ..), w]; /-> ⊢ … = ∑ i_1 ∈ range 4, 1 * ip (wp (2 + i_1) e i j k) (lc (range 4) (fun x => 1) fun a => wp (2 + a) f 0 0 0) -/ simp only [mul_sum, b, ip_r (fun _ => t_wp ..) (t_wp ..), one_mul]
  --> c : o = 1;  d : ¬u = 1
  --> ⊢ dfa i j * ∑ a ∈ range 4, moms (2 + a) u e f (i / 2 + j / 2) k = ip (wp o e i j k) (wp u f 0 0 0)
  · rw [c, w e, ip_l (fun _ => t_wp ..) (t_wp ..)]; /-> ⊢ … = ∑ i_1 ∈ range 4, 1 * ip (wp (2 + i_1) e i j k) (wp u f 0 0 0) -/ simp only [mul_sum, b, one_mul]
  --> c : ¬o = 1;  d : u = 1
  --> ⊢ dfa i j * ∑ b ∈ range 4, moms o (2 + b) e f (i / 2 + j / 2) k = ip (wp o e i j k) (wp u f 0 0 0)
  · rw [d, w f, ip_r (fun _ => t_wp ..) (t_wp ..)]; /-> ⊢ … = ∑ i_1 ∈ range 4, 1 * ip (wp o e i j k) (wp (2 + i_1) f 0 0 0) -/ simp only [mul_sum, b, one_mul]
  --> c : ¬o = 1;  d : ¬u = 1
  --> ⊢ dfa i j * moms o u e f (i / 2 + j / 2) k = ip (wp o e i j k) (wp u f 0 0 0)
  · exact b _ _
theorem int0_ok (v w i j k i' j' l) : int0 v w (i+i') (j+j') k l = ip (wp (wo v) (we v) i j k) (wp (wo w) (we w) i' j' l) := by
  have m : ∀ i j k, dfa i j * momg v w (i/2+j/2) k = ip (wp (wo v) (we v) i j k) (wp (wo w) (we w) 0 0 0) := by
    intros; unfold momg momt; split_ifs; /-> h✝ : w ≤ v ∧ 2 * (i✝ / 2 + j✝ / 2) + k✝ ≤ wd v + wd w  ⊢ dfa i✝ j✝ * momb (wo v) (wo w) (we v) (we w) (i✝ / 2 + j✝ / 2) k✝ = ip (wp (wo v) (we v) i✝ j✝ k✝) (wp (wo w) (we w) 0 0 0) -/ exacts [momb_ok .., (mom_ok ..).symm]
  simp only [int0]; split_ifs with h
  --> h : cen (we v) = cen (we w)
  --> ⊢ dfa (i + i') (j + j') * momg v w ((i + i') / 2 + (j + j') / 2) (k + l) = …
  · rw [m]; unfold ip; congr 1; ext x; simp only [wp, gs_wg, ez, h]; ring
  --> h : ¬cen (we v) = cen (we w)
  --> ⊢ dfa (i + i') (j + j') * ∑ m ∈ range (l + 1), shc (cen (we v)) (cen (we w)) l m * momg v w ((i + i') / 2 + (j + j') / 2) (k + m) = …
  · simp only [mul_sum, mul_left_comm (dfa _ _), m]
    --> ⊢ ∑ x ∈ range (l + 1), shc (cen (we v)) (cen (we w)) l x * ip (wp (wo v) (we v) (i + i') (j + j') (k + x)) (wp (wo w) (we w) 0 0 0) = …
    rw [← ip_l (fun _ => t_wp ..) (t_wp ..)]; unfold ip; congr 1; ext x
    --> x : Space
    --> ⊢ lc (range (l + 1)) (shc (cen (we v)) (cen (we w)) l) (fun x => wp (wo v) (we v) (i + i') (j + j') (k + x)) x * wp (wo w) (we w) 0 0 0 x = wp (wo v) (we v) i j k x * wp (wo w) (we w) i' j' l x
    simp only [wp, gs_wg, lc]
    rw [← sub_add_sub_cancel (x 2) (ez (we v)) (ez (we w)), add_pow _ _ l]
    simp only [mul_sum, sum_mul]; refine sc (M := ℝ) fun m _ => ?_
    --> m : ℕ;  x✝ : m < l + 1  ⊢ (long)
    simp only [shc, ez]; ring
theorem int1_ok (v w i j k i' j' l) : int1 v w (i+i') (j+j') k l = ip (wp (wo v) (we v) i j k) (wp (wo w) (we w) i' j' l) := by
  unfold int1; split_ifs
  --> h✝ : w ≤ v  ⊢ int0 v w (i + i') (j + j') k l = ip (wp (wo v) (we v) i j k) (wp (wo w) (we w) i' j' l)
  · exact int0_ok ..
  --> h✝ : ¬w ≤ v
  --> ⊢ int0 w v (i + i') (j + j') l k = ip (wp (wo v) (we v) i j k) (wp (wo w) (we w) i' j' l)
  · rw [add_comm i, add_comm j, int0_ok, ip_comm]
theorem Wt0 (x) : Wt 0 x = 1 := by simp [Wt, olen, wgc, occ, wga, wg]
def Ex (m : ℕ) : Fn := lc (range (tN m)) (tC m) fun t => wp (wo (tW m t)) (we (tW m t)) (tI m t) (tJ m t) (tK m t)
theorem t_Ex (m) : Trial (Ex m) := t_lc fun _ => t_wp ..
theorem gre_ok (m n) : gre m n = ip (Ex m) (Ex n) := by
  rw [Ex, ip_l (fun _ => t_wp ..) (t_Ex _)]; refine sc fun s _ => ?_
  --> s : ℕ;  x✝ : s < tN m
  --> ⊢ tC m s * ∑ t ∈ range (tN n), tC n t * int1 (tW m s) (tW n t) (tI m s + tI n t) (tJ m s + tJ n t) (tK m s) (tK n t) = tC m s * ip (wp (wo (tW m s)) (we (tW m s)) (tI m s) (tJ m s) (tK m s)) (Ex n)
  rw [Ex, ip_r (fun _ => t_wp ..) (t_wp ..)]; /-> ⊢ … = tC m s * ∑ i ∈ range (tN n), tC n i * ip … (wp (wo (tW n i)) (we (tW n i)) (tI n i) (tJ n i) (tK n i)) -/ simp only [int1_ok]
theorem grj_ok (H : One.Facts) (m) {n} (h : n < 4*nY) : grj m n = ip (Ex m) (pr n) := by
  rw [Ex, ip_l (fun _ => t_wp ..) (t_pr _)]; refine sc fun s _ => ?_
  --> s : ℕ;  x✝ : s < tN m
  --> ⊢ tC m s * int1 (tW m s) (tW n 1) (tI m s + pI n) (tJ m s + pJ n) (tK m s) (pK n) = tC m s * ip (wp (wo (tW m s)) (we (tW m s)) (tI m s) (tJ m s) (tK m s)) (pr n)
  obtain ⟨a, b⟩ := (H.1 n h).2.2 1 (by omega)
  --> a : wo (tW n 1) = if 1 = 0 then po n else 0;  b : we (tW n 1) = pe n
  rw [int1_ok, a, b]; congr 2; ext x; /-> x : Space  ⊢ wp (if 1 = 0 then po n else 0) (pe n) (pI n) (pJ n) (pK n) x = pr n x -/ simp [wp, Wt0, pr]
theorem Ex_eq (H : One.Facts) {m} (h : m < 4*nY) (x) : Ex m x = -oth (po m)/2 * lap (pr m) x + Wt (po m) x * pr m x := by
  have a := fun t ht => ((H.1 m h).2.2 t ht).1
  --> a : ∀ t < 8, wo (tW m t) = if t = 0 then po m else 0
  have b := fun t ht => ((H.1 m h).2.2 t ht).2
  --> b : ∀ t < 8, we (tW m t) = pe m
  unfold Ex tN; split_ifs with c
  --> c : po m = 0
  --> ⊢ lc (range 1) (tC m) (fun t => wp (wo (tW m t)) (we (tW m t)) (tI m t) (tJ m t) (tK m t)) x = …
  · simp [lc, a, b, c, oth, tC, wp, tI, tJ, tK, pr]
  --> c : ¬po m = 0
  --> ⊢ lc (range 8) (tC m) (fun t => wp (wo (tW m t)) (we (tW m t)) (tI m t) (tJ m t) (tK m t)) x = …
  · simp only [pr, gs, lap_gto]
    simp [lc, sum_range_succ, a, b, tC, wp, tI, tJ, tK, Wt0, gs, gto, Fin.sum_univ_three, Fin.prod_univ_three, low]
    ring
def Blk (s : ℕ) (f : Fn) : Prop := Par 0 s f ∧ Par 1 (s/2) f
theorem Blk.lc {s l c} {f : ℕ → Fn} (h : ∀ i < l, Blk s (f i)) : Blk s (lc (range l) c f) :=
  ⟨Par.lc fun i hi => (h i hi).1, Par.lc fun i hi => (h i hi).2⟩
theorem Blk.ip {s t f g} (h : Blk s f) (h' : Blk t g) (a : s < 4) (b : t < 4) (c : s ≠ t) : ip f g = 0 := by
  by_cases e : (s+t)%2 = 1
  --> e : (s + t) % 2 = 1
  · exact h.1.ip h'.1 e
  --> e : ¬(s + t) % 2 = 1
  · exact h.2.ip h'.2 (by interval_cases s <;> interval_cases t <;> omega)
theorem blk_pr (H : One.Facts) {s y} (a : s < 4) (b : y < nY) : Blk s (pr (4*y+s)) := by
  obtain ⟨c, d, -⟩ := H.1 (4*y+s) (by omega)
  --> c : pI (4 * y + s) % 2 = (4 * y + s) % 4 % 2;  d : pJ (4 * y + s) % 2 = (4 * y + s) % 4 / 2
  exact ⟨(par0 _ _ _ _).of (by omega), (par1 _ _ _ _).of (by omega)⟩
theorem blk_Ex (H : One.Facts) {s y} (a : s < 4) (b : y < nY) : Blk s (Ex (4*y+s)) := by
  obtain ⟨c, d, -⟩ := H.1 (4*y+s) (by omega)
  --> c : pI (4 * y + s) % 2 = (4 * y + s) % 4 % 2;  d : pJ (4 * y + s) % 2 = (4 * y + s) % 4 / 2
  have lw : ∀ i < 2, low i = 0 := by intro i hi; /-> i : ℕ;  hi : i < 2 -/ interval_cases i <;> simp [low]
  have k : ∀ m t, tC m t = 0 ∨ tI m t % 2 = pI m % 2 ∧ tJ m t % 2 = pJ m % 2 := by
    intro m t
    --> m t : ℕ
    by_cases h : t = 5 ∧ pI m < 2
    --> h : t = 5 ∧ pI m < 2
    · simp [tC, h.1, lw _ h.2]
    --> h : ¬(t = 5 ∧ pI m < 2)
    by_cases h' : t = 6 ∧ pJ m < 2
    --> h' : t = 6 ∧ pJ m < 2
    · simp [tC, h'.1, lw _ h'.2]
    --> h' : ¬(t = 6 ∧ pJ m < 2)
    right; unfold tI tJ; /-> ⊢ (if t = 2 then pI m + 2 else if t = 5 then pI m - 2 else pI m) % 2 = pI m % 2 ∧ (if t = 3 then pJ m + 2 else if t = 6 then pJ m - 2 else pJ m) % 2 = pJ m % 2 -/ split_ifs <;> omega
  constructor <;> intro x <;> simp only [Ex, lc, mul_sum] <;> refine sc fun t _ => ?_ <;> rcases k (4*y+s) t with h | h
  --> x : Space;  t : ℕ;  x✝ : t < tN (4 * y + s);  h : tC (4 * y + s) t = 0
  --> ⊢ tC (4 * y + s) t * wp (wo (tW (4 * y + s) t)) (we (tW (4 * y + s) t)) (tI (4 * y + s) t) (tJ (4 * y + s) t) (tK (4 * y + s) t) ((rf 0) x) = (-1) ^ s * (tC (4 * y + s) t * wp (wo (tW (4 * y + s) t)) (we (tW (4 * y + s) t)) (tI (4 * y + s) t) (tJ (4 * y + s) t) (tK (4 * y + s) t) x)
  · simp [h]
  --> x : Space;  t : ℕ;  x✝ : t < tN (4 * y + s)
  --> h : tI (4 * y + s) t % 2 = pI (4 * y + s) % 2 ∧ tJ (4 * y + s) t % 2 = pJ (4 * y + s) % 2
  --> ⊢ tC (4 * y + s) t * wp (wo (tW (4 * y + s) t)) (we (tW (4 * y + s) t)) (tI (4 * y + s) t) (tJ (4 * y + s) t) (tK (4 * y + s) t) ((rf 0) x) = (-1) ^ s * (tC (4 * y + s) t * wp (wo (tW (4 * y + s) t)) (we (tW (4 * y + s) t)) (tI (4 * y + s) t) (tJ (4 * y + s) t) (tK (4 * y + s) t) x)
  · rw [wp, (par0 _ _ _ _).of (m := s) (by omega)]; simp [wp, Wt, wg_eq, rf_app]; ring
  --> x : Space;  t : ℕ;  x✝ : t < tN (4 * y + s);  h : tC (4 * y + s) t = 0
  --> ⊢ tC (4 * y + s) t * wp (wo (tW (4 * y + s) t)) (we (tW (4 * y + s) t)) (tI (4 * y + s) t) (tJ (4 * y + s) t) (tK (4 * y + s) t) ((rf 1) x) = (-1) ^ (s / 2) * (tC (4 * y + s) t * wp (wo (tW (4 * y + s) t)) (we (tW (4 * y + s) t)) (tI (4 * y + s) t) (tJ (4 * y + s) t) (tK (4 * y + s) t) x)
  · simp [h]
  --> x : Space;  t : ℕ;  x✝ : t < tN (4 * y + s)
  --> h : tI (4 * y + s) t % 2 = pI (4 * y + s) % 2 ∧ tJ (4 * y + s) t % 2 = pJ (4 * y + s) % 2
  --> ⊢ tC (4 * y + s) t * wp (wo (tW (4 * y + s) t)) (we (tW (4 * y + s) t)) (tI (4 * y + s) t) (tJ (4 * y + s) t) (tK (4 * y + s) t) ((rf 1) x) = (-1) ^ (s / 2) * (tC (4 * y + s) t * wp (wo (tW (4 * y + s) t)) (we (tW (4 * y + s) t)) (tI (4 * y + s) t) (tJ (4 * y + s) t) (tK (4 * y + s) t) x)
  · rw [wp, (par1 _ _ _ _).of (m := s/2) (by omega)]; simp [wp, Wt, wg_eq, rf_app]; ring
end HB
end
end

-- Module OneB
def OneB.Facts : Prop :=
  ((∀ «c» : ℕ, «c» < ((570 : ℕ) + Numerics.«nB») → ((Numerics.«fs» «c») < (4 : ℕ))) ∧ ((∀ «s» : ℕ, «s» < (4 : ℕ) → (((Numerics.«nXs» «s») ≤ Numerics.«nY») ∧ (∀ «y» : ℕ, «y» < (Numerics.«nYs» «s») → (∀ «j» : ℕ, «j» < (Numerics.«lH» «s» «y») → (((Numerics.«iH» «s» «y» «j») < … (the rest restates the numerics in Lean)
section
noncomputable section
namespace HB
open QM Numerics Finset Real
def QO (o : ℕ) (f g : Fn) : ℝ := oth o * form₁ (fun x => Wt o x / oth o) f g
theorem w_Wt (o) : Weight fun x => Wt o x / oth o := by fun_prop
theorem QO_form (o) : IsForm Trial (QO o) := (isL2Form_form₁ (w_Wt o)).toIsForm.mul _
theorem QO_self {o} (h : oth o ≠ 0) {f} (hf : Trial f) : QO o f f = oth o / 2 * (∫ x, gradSq f x) + ∫ x, Wt o x * f x^2 := by
  rw [QO, form₁_self (w_Wt o) hf]; simp only [div_mul_eq_mul_div, integral_div]; /-> ⊢ oth o * ((∫ (x : Space), gradSq f x) / 2 + (∫ (a : Space), Wt o a * f a ^ 2) / oth o) = (oth o * ∫ (x : Space), gradSq f x) / 2 + ∫ (x : Space), Wt o x * f x ^ 2 -/ field_simp
def EH (s y : ℕ) : Fn := lc (range (lH s y)) (hc s y) fun j => Ex (4*iH s y j+s)
def PH (s y : ℕ) : Fn := lc (range (lH s y)) (hc s y) fun j => pr (4*iH s y j+s)
theorem t_EH (s y) : Trial (EH s y) := t_lc fun _ => t_Ex _
theorem t_PH (s y) : Trial (PH s y) := t_lc fun _ => t_pr _
def EE (s : ℕ) (c : ℕ → ℝ) : Fn := lc (range (nYs s)) c (EH s)
def PP (s : ℕ) (c : ℕ → ℝ) : Fn := lc (range (nYs s)) c (PH s)
@[fun_prop] theorem t_EE (s c) : Trial (EE s c) := t_lc fun _ => t_EH _ _
@[fun_prop] theorem t_PP (s c) : Trial (PP s c) := t_lc fun _ => t_PH _ _
def OkS (s : ℕ) : Prop := s < 4
def Uf (c : ℕ) : Fn := PP (fs c) (cU c)
def Vf (c : ℕ) : Fn := PP (fs c) (cF c)
def Ff (c : ℕ) : Fn := EE (fs c) (cF c)
def Qf (c : ℕ) : Fn := EE (fs c) (cU c)
def Rf (c : ℕ) : Fn := EE (fs c) (cR c)
@[fun_prop] theorem t_Uf (c) : Trial (Uf c) := t_PP _ _
@[fun_prop] theorem t_Ff (c) : Trial (Ff c) := t_EE _ _
@[fun_prop] theorem t_Qf (c) : Trial (Qf c) := t_EE _ _
@[fun_prop] theorem t_Rf (c) : Trial (Rf c) := t_EE _ _
theorem count {o} (h : 0 < oth o) (c : Space) {Z : ℝ} (hZ : 0 < Z)
    (hw : ∀ x ≠ c, -Z/‖x-c‖ - bohrLevel Z 9 ≤ Wt o x / oth o) : IndexLE Trial (fun f => QO o f f) 285 := by
  have : FewBelow Test (form₁ fun x => Wt o x / oth o) 0 285 := by
    refine (isL2Form_form₁ (w_Wt o)).test.fewBelow (hydrogenShells 9) (fun q x => hydrogenState Z q (x-c))
      (fun q hq => (trial_hydrogenState hZ hq).memLp.comp_measurePreserving (measurePreserving_sub_right _ c)) (by decide +kernel) fun f hf z => ?_
    --> f : Space → ℝ;  hf : Test f
    --> z : ∀ a ∈ hydrogenShells 9, ∫ (x : Space), hydrogenState Z a (x - c) * f x = 0
    --> ⊢ 0 * ∫ (x : Space), f x ^ 2 ≤ form₁ (fun x => Wt o x / oth o) f f
    have a := hydrogen_shells hZ c 9 hf
    --> a : (bohrLevel Z 9 * ∫ (x : Space), f x ^ 2) - ∑ q ∈ hydrogenShells 9, (bohrLevel Z 9 - bohrLevel Z (q.2.2 + q.1)) * (∫ (x : Space), hydrogenState Z q (x - c) * f x) ^ 2 ≤ form₁ (fun x => -Z / ‖x - c‖) f f
    rw [sum_eq_zero (fun q hq => by rw [z q hq]; simp), form₁_self (by fun_prop) hf.trial] at a
    --> a : … - 0 ≤ (∫ (x : Space), gradSq f x) / 2 + ∫ (x : Space), -Z / ‖x - c‖ * f x ^ 2
    rw [form₁_self (w_Wt o) hf.trial]
    --> ⊢ 0 * ∫ (x : Space), f x ^ 2 ≤ (∫ (x : Space), gradSq f x) / 2 + ∫ (x : Space), Wt o x / oth o * f x ^ 2
    have : ∫ x, (-Z/‖x-c‖ * f x^2 - bohrLevel Z 9 * f x^2) ≤ ∫ x, Wt o x / oth o * f x^2 :=
      integral_mono_ae (by fun_prop) (by fun_prop) (by
        --> ⊢ (fun x => -Z / ‖x - c‖ * f x ^ 2 - bohrLevel Z 9 * f x ^ 2) ≤ᵐ[volume] fun x => Wt o x / oth o * f x ^ 2
        filter_upwards [volume.ae_ne c] with x hx
        --> x : Space;  hx : x ≠ c  ⊢ -Z / ‖x - c‖ * f x ^ 2 - bohrLevel Z 9 * f x ^ 2 ≤ Wt o x / oth o * f x ^ 2
        nlinarith [hw x hx, sq_nonneg (f x)])
    rw [integral_sub (by fun_prop) (by fun_prop), integral_const_mul] at this
    --> this : (∫ (a : Space), -Z / ‖a - c‖ * f a ^ 2) - bohrLevel Z 9 * ∫ (a : Space), f a ^ 2 ≤ …
    linarith
  exact (fewBelow_trial (w_Wt o) this).mono fun f hf => ⟨hf, fun a => mul_nonneg h.le (by simpa using a)⟩
section
variable (H : One.Facts) (B : OneB.Facts)
include H B
omit H in
theorem okH {s y j} (hs : s < 4) (hy : y < nYs s) (hj : j < lH s y) : iH s y j < nXs s ∧ iH s y j < nY ∧ po (4*iH s y j+s) = hop s y :=
  have a := B.1.2.1 s hs
  have b := a.2 y hy j hj
  ⟨b.1, b.1.trans_le a.1, b.2⟩
omit H B in
theorem QO_lc {o n c f} {u : ℕ → Fn} (hu : ∀ i, Trial (u i)) (hf : Trial f) : QO o (lc (range n) c u) f = ∑ i ∈ range n, c i * QO o (u i) f := by
  unfold QO lc; rw [form₁_sum (w_Wt o) _ _ (fun _ _ => hu _) hf, mul_sum]; /-> ⊢ ∑ i ∈ range n, oth o * (c i * form₁ (fun x => Wt o x / oth o) (u i) f) = ∑ i ∈ range n, c i * (oth o * form₁ (fun x => Wt o x / oth o) (u i) f) -/ simp only [mul_left_comm]
theorem QO_PP {o s c f} (h : oth o ≠ 0) (hs : s < 4) (hc : ∀ y, hop s y ≠ o → c y = 0) (hf : Trial f) :
    QO o (PP s c) f = ip (EE s c) f := by
  rw [EE, ip_l (t_EH _) hf, PP, QO_lc (t_PH _) hf]; refine sc fun y hy => ?_
  --> y : ℕ;  hy : y < nYs s  ⊢ c y * QO o (PH s y) f = c y * ip (EH s y) f
  by_cases e : hop s y = o
  --> e : hop s y = o
  · rw [EH, ip_l (fun _ => t_Ex _) hf, PH, QO_lc (fun _ => t_pr _) hf]; congr 1; refine sc fun j hj => ?_
    --> j : ℕ;  hj : j < lH s y
    --> ⊢ Numerics.hc s y j * QO o (pr (4 * iH s y j + s)) f = Numerics.hc s y j * ip (Ex (4 * iH s y j + s)) f
    have := t_Ex (4*iH s y j+s)
    --> this : Trial (Ex (4 * iH s y j + s))
    have k := okH B hs hy hj
    --> k : iH s y j < nXs s ∧ iH s y j < nY ∧ po (4 * iH s y j + s) = hop s y
    rw [QO, green₁ (h := fun x => Ex (4*iH s y j+s) x / oth o) [] (w_Wt o) (t_pr _) hf (by fun_prop) (fun _ _ => contDiff_gto.contDiffAt)]
    --> ⊢ Numerics.hc s y j * (oth o * ∫ (x : Space), Ex (4 * iH s y j + s) x / oth o * f x) = …
    · simp only [div_mul_eq_mul_div, integral_div, ip]; /-> ⊢ Numerics.hc s y j * (oth o * ((∫ (a : Space), Ex (4 * iH s y j + s) a * f a) / oth o)) = Numerics.hc s y j * ∫ (x : Space), Ex (4 * iH s y j + s) x * f x -/ field_simp
    --> ⊢ ∀ x ∉ [], -lap (pr (4 * iH s y j + s)) x / 2 + Wt o x / oth o * pr (4 * iH s y j + s) x = Ex (4 * iH s y j + s) x / oth o
    · intro x _; rw [Ex_eq H (by omega), k.2.2, e]; /-> x : Space;  a✝ : x ∉ []  ⊢ … = (-oth o / 2 * lap (pr (4 * iH s y j + s)) x + Wt o x * pr (4 * iH s y j + s) x) / oth o -/ field_simp
  --> e : ¬hop s y = o
  · simp [hc y e]
theorem blk_EE {s} (hs : s < 4) (c) : Blk s (EE s c) := .lc fun _ h => .lc fun _ k => blk_Ex H hs (okH B hs h k).2.1
omit H in
theorem gret_ok {s y z} (hs : s < 4) (hy : y < nYs s) (hz : z ≤ y) : gret s y z = ip (EH s y) (EH s z) := by
  rw [gret, if_pos ⟨hz, hy⟩, EH, ip_l (fun _ => t_Ex _) (t_EH _ _)]; refine sc fun i hi => ?_
  --> i : ℕ;  hi : i < lH s y
  --> ⊢ hc s y i * ∑ j ∈ range (lH s z), hc s z j * gre0 s (max (iH s y i) (iH s z j)) (min (iH s y i) (iH s z j)) = hc s y i * ip (Ex (4 * iH s y i + s)) (EH s z)
  rw [EH, ip_r (fun _ => t_Ex _) (t_Ex _)]; congr 1; refine sc fun j hj => ?_
  --> j : ℕ;  hj : j < lH s z  ⊢ … = hc s z j * ip (Ex (4 * iH s y i + s)) (Ex (4 * iH s z j + s))
  rw [gre0, if_pos ⟨min_le_max, max_lt (okH B hs hy hi).1 (okH B hs (by omega) hj).1⟩, gre_ok]
  --> ⊢ hc s z j * ip (Ex (4 * max (iH s y i) (iH s z j) + s)) (Ex (4 * min (iH s y i) (iH s z j) + s)) = …
  rcases le_total (iH s y i) (iH s z j) with h | h <;> simp [h, ip_comm]
theorem EP {s t c d l m ix jx} (hs : s < 4) (ht : t < 4) (a : Sp (nYs s) c l ix) (b : Sp (nYs t) d m jx) :
    (if s = t then ∑ i ∈ range l, c (ix i) * ∑ j ∈ range m, d (jx j) * grjt t (ix i) (jx j) else 0) = ip (EE s c) (PP t d) := by
  split_ifs with h
  --> h : s = t
  --> ⊢ ∑ i ∈ range l, c (ix i) * ∑ j ∈ range m, d (jx j) * grjt t (ix i) (jx j) = ip (EE s c) (PP t d)
  · subst h
    --> ht : s < 4;  b : Sp (nYs s) d m jx
    --> ⊢ ∑ i ∈ range l, c (ix i) * ∑ j ∈ range m, d (jx j) * grjt s (ix i) (jx j) = ip (EE s c) (PP s d)
    rw [EE, ip_l (t_EH _) (t_PP _ _)]; refine a.eq' _ fun i _ hi => ?_
    --> i : ℕ;  x✝ : i < l;  hi : ix i < nYs s
    --> ⊢ ∑ j ∈ range m, d (jx j) * grjt s (ix i) (jx j) = ip (EH s (ix i)) (PP s d)
    rw [PP, ip_r (t_PH _) (t_EH _ _)]; refine b.eq' _ fun j _ hj => ?_
    --> j : ℕ;  x✝ : j < m;  hj : jx j < nYs s  ⊢ grjt s (ix i) (jx j) = ip (EH s (ix i)) (PH s (jx j))
    rw [grjt, if_pos ⟨hi, hj⟩, EH, ip_l (fun _ => t_Ex _) (t_PH _ _)]; refine sc fun u hu => ?_
    --> u : ℕ;  hu : u < lH s (ix i)
    --> ⊢ hc s (ix i) u * ∑ j_1 ∈ range (lH s (jx j)), hc s (jx j) j_1 * grj0 s (iH s (ix i) u) (iH s (jx j) j_1) = hc s (ix i) u * ip (Ex (4 * iH s (ix i) u + s)) (PH s (jx j))
    rw [PH, ip_r (fun _ => t_pr _) (t_Ex _)]; congr 1; refine sc fun v hv => ?_
    --> v : ℕ;  hv : v < lH s (jx j)
    --> ⊢ hc s (jx j) v * grj0 s (iH s (ix i) u) (iH s (jx j) v) = hc s (jx j) v * ip (Ex (4 * iH s (ix i) u + s)) (pr (4 * iH s (jx j) v + s))
    have k := okH B hs hj hv
    --> k : iH s (jx j) v < nXs s ∧ iH s (jx j) v < nY ∧ po (4 * iH s (jx j) v + s) = hop s (jx j)
    rw [grj0, if_pos ⟨(okH B hs hi hu).1, k.1⟩, grj_ok H _ (by omega)]
  --> h : ¬s = t  ⊢ 0 = ip (EE s c) (PP t d)
  · exact ((blk_EE H B hs c).ip (.lc fun _ h => .lc fun _ k => blk_pr H ht (okH B ht h k).2.1) hs ht h).symm
theorem mFF_ok {c d} (a : c < 570+nB) (b : d < 570+nB) : mFF c d = ip (Ff c) (Vf d) :=
  EP H B (B.1.1 c a) (B.1.1 d b) (B.2.1 c a).2.1 (B.2.1 d b).2.1
theorem mFU_ok {c d} (a : c < 570+nB) (b : d < 570+nB) : mFU c d = ip (Ff c) (Uf d) :=
  EP H B (B.1.1 c a) (B.1.1 d b) (B.2.1 c a).2.1 (B.2.1 d b).1
theorem gam_ok {c d} (a : c < 570+nB) (b : d < 570+nB) : gam c d =
    ip (Qf c) (Uf d) + ∑ i ∈ range 570, mFU i c * mFU i d + ip (Rf c) (Rf d) / 0.03407 := by
  refine congrArg₂ (· + ·) (congrArg (· + _) (EP H B (B.1.1 c a) (B.1.1 d b) (B.2.1 c a).1 (B.2.1 d b).1)) (congrArg (· / (0.03407:ℝ)) ?_)
  --> ⊢ (if fs c = fs d then ∑ j ∈ range (lR c), cR c (iR c j) * hR (iR c j) d else 0) = ip (Rf c) (Rf d)
  split_ifs with h
  --> h : fs c = fs d  ⊢ ∑ j ∈ range (lR c), cR c (iR c j) * hR (iR c j) d = ip (Rf c) (Rf d)
  · rw [Rf, EE, ip_l (fun _ => t_EH _ _) (t_Rf _)]; refine Sp.eq' (w := cR c) (B.2.2.2.2.1 c a) _ fun _ _ hy => ?_
    --> x✝ : x✝¹ < lR c;  hy : iR c x✝¹ < nYs (fs c)  ⊢ hR (iR c x✝¹) d = ip (EH (fs c) (iR c x✝¹)) (Rf d)
    rw [h] at hy ⊢
    --> hy : iR c x✝¹ < nYs (fs d)  ⊢ hR (iR c x✝¹) d = ip (EH (fs d) (iR c x✝¹)) (Rf d)
    rw [Rf, EE, ip_r (fun _ => t_EH _ _) (t_EH _ _), hR, if_pos hy]; refine Sp.eq' (w := cR d) (B.2.2.2.2.1 d b) _ fun _ _ hz => ?_
    --> x✝² : x✝³ < lR c;  hy : iR c x✝³ < nYs (fs d);  x✝ : x✝¹ < lR d;  hz : iR d x✝¹ < nYs (fs d)
    --> ⊢ (if iR d x✝¹ ≤ iR c x✝³ then gret (fs d) (iR c x✝³) (iR d x✝¹) else gret (fs d) (iR d x✝¹) (iR c x✝³)) = ip (EH (fs d) (iR c x✝³)) (EH (fs d) (iR d x✝¹))
    split_ifs with e
    --> e : iR d x✝¹ ≤ iR c x✝³
    --> ⊢ gret (fs d) (iR c x✝³) (iR d x✝¹) = ip (EH (fs d) (iR c x✝³)) (EH (fs d) (iR d x✝¹))
    · exact gret_ok B (B.1.1 d b) hy e
    --> e : ¬iR d x✝¹ ≤ iR c x✝³
    --> ⊢ gret (fs d) (iR d x✝¹) (iR c x✝³) = ip (EH (fs d) (iR c x✝³)) (EH (fs d) (iR d x✝¹))
    · rw [gret_ok B (B.1.1 d b) hz (by omega), ip_comm]
  --> h : ¬fs c = fs d  ⊢ 0 = ip (Rf c) (Rf d)
  · exact ((blk_EE H B (B.1.1 c a) _).ip (blk_EE H B (B.1.1 d b) _) (B.1.1 c a) (B.1.1 d b) h).symm
omit H B in
theorem Rf_ok (c) {f} (hf : Trial f) : ip (Rf c) f = ip (Qf c) f + ∑ i ∈ range 570, mFU i c * ip (Ff i) f - ip (Ff c) f := by
  simp only [Rf, Qf, Ff, EE, ip_l (fun _ => t_EH _ _) hf, cR, sub_mul, add_mul, sum_sub_distrib, sum_add_distrib, sum_mul]
  --> ⊢ ∑ x ∈ range (nYs (fs c)), cU c x * ip (EH (fs c) x) f + ∑ x ∈ range (nYs (fs c)), ∑ i ∈ range 570, (if fs i = fs c then mFU i c * cF i x else 0) * ip (EH (fs c) x) f - ∑ x ∈ range (nYs (fs c)), cF c x * ip (EH (fs c) x) f = ∑ i ∈ range (nYs (fs c)), cU c i * ip (EH (fs c) i) f + ∑ x ∈ range 570, mFU x c * ∑ i ∈ range (nYs (fs x)), cF x i * ip (EH (fs x) i) f - ∑ i ∈ range (nYs (fs c)), cF c i * ip (EH (fs c) i) f
  rw [sum_comm]; congr 2; refine sc fun i _ => ?_
  --> i : ℕ;  x✝ : i < 570
  --> ⊢ ∑ x ∈ range (nYs (fs c)), … = mFU i c * ∑ i_1 ∈ range (nYs (fs i)), cF i i_1 * ip (EH (fs i) i_1) f
  split_ifs with h
  --> h : fs i = fs c  ⊢ ∑ x ∈ range (nYs (fs c)), mFU i c * cF i x * ip (EH (fs c) x) f = …
  · simp only [h, mul_sum, mul_assoc]
  --> h : ¬fs i = fs c  ⊢ ∑ x ∈ range (nYs (fs c)), 0 * ip (EH (fs c) x) f = …
  · simp [mFU, h]
theorem Ff_b {b} (h : b < nB) : Ff (570+b) = bf b ∧ Vf (570+b) = bf b := by
  have hs := B.1.1 (570+b) (by omega)
  --> hs : fs (570 + b) < 4
  obtain ⟨p, q, r, t⟩ := B.1.2.2 b h
  --> p : bpos b < nYs (fs (570 + b));  q : hop (fs (570 + b)) (bpos b) = 0
  --> r : (∀ j < lH (fs (570 + b)) (bpos b), 4 * iH (fs (570 + b)) (bpos b) j + fs (570 + b) < 4 * nP) ∧ ∀ z < 4 * nP, (∑ j ∈ range (lH (fs (570 + b)) (bpos b)), if 4 * iH (fs (570 + b)) (bpos b) j + fs (570 + b) = z then 1 else 0) = 1 ∨ bco b z = 0
  --> t : ∀ j < lH (fs (570 + b)) (bpos b), hc (fs (570 + b)) (bpos b) j = bco b (4 * iH (fs (570 + b)) (bpos b) j + fs (570 + b))
  have k : ∀ f : ℕ → Fn, lc (range (nYs (fs (570+b)))) (cF (570+b)) f = f (bpos b) := fun f => by
    --> f : ℕ → Space → ℝ  ⊢ lc (range (nYs (fs (570 + b)))) (cF (570 + b)) f = f (bpos b)
    ext x; /-> x : Space  ⊢ lc (range (nYs (fs (570 + b)))) (cF (570 + b)) f x = f (bpos b) x -/ simp [lc, cF, p]
  rw [Ff, Vf, EE, PP, k, k]
  --> ⊢ EH (fs (570 + b)) (bpos b) = bf b ∧ PH (fs (570 + b)) (bpos b) = bf b
  constructor <;> ext x <;> refine .trans (sc fun j hj => ?_) (Sp.eq (w := bco b) r fun m => pr m x) <;> rw [t j hj]
  --> x : Space;  j : ℕ;  hj : j < lH (fs (570 + b)) (bpos b)
  --> ⊢ bco b (4 * iH (fs (570 + b)) (bpos b) j + fs (570 + b)) * (fun j => Ex (4 * iH (fs (570 + b)) (bpos b) j + fs (570 + b))) j x = bco b (4 * iH (fs (570 + b)) (bpos b) j + fs (570 + b)) * pr (4 * iH (fs (570 + b)) (bpos b) j + fs (570 + b)) x
  have k := okH B hs p hj
  --> k : iH (fs (570 + b)) (bpos b) j < nXs (fs (570 + b)) ∧ iH (fs (570 + b)) (bpos b) j < nY ∧ po (4 * iH (fs (570 + b)) (bpos b) j + fs (570 + b)) = hop (fs (570 + b)) (bpos b)
  beta_reduce; rw [Ex_eq H (by omega), k.2.2, q, Wt0]; /-> ⊢ … * (-oth 0 / 2 * lap (pr …) x + 1 * …) = bco b (4 * iH (fs (570 + b)) (bpos b) j + fs (570 + b)) * pr (4 * iH (fs (570 + b)) (bpos b) j + fs (570 + b)) x -/ simp [oth]
theorem sbb_ok {a b} (h : a < nB) (k : b < nB) : sbb a b = ip (bf a) (bf b) := by
  rw [sbb, mFF_ok H B (by omega) (by omega), (Ff_b H B h).1, (Ff_b H B k).2]
theorem piece {o k} (h : 0 < oth o) (hk : k ≤ 285) (ho : ∀ i < 285, (if k+i < 285 then 2 else 3) = o)
    (c : IndexLE Trial (fun f => QO o f f) 285) (p : psd 285 fun i j => -mFF (k+i) (k+j) - if i = j then 1 else 0)
    {f} (hf : Trial f) : 0 ≤ QO o f f + ∑ i ∈ range 285, ip (Ff (k+i)) f ^2 := by
  have q : ∀ i < 285, ∀ f, Trial f → QO o (Vf (k+i)) f = ip (Ff (k+i)) f := fun i hi f hf =>
    QO_PP H B h.ne' (B.1.1 _ (by omega)) (fun y hy => by rw [cF, if_pos (by omega), cV, ho i hi, if_neg hy]) hf
  have := (QO_form o).finite_rank_le (u := fun i => Vf (k+i)) (d := fun _ => 1) c (fun _ _ => t_PP _ _) (by simp)
    (psd_congr p fun i hi j hj => by rw [q i hi (Vf _) (t_PP _ _), mFF_ok H B (by omega) (by omega)]) f hf
  --> this : 0 ≤ QO o f f + ∑ i ∈ range 285, QO o (Vf (k + i)) f ^ 2 / 1
  rwa [sc fun i hi => by rw [q i hi f hf, div_one]] at this
variable (G : Grid.Facts)
include G
theorem Qplus {f} (hf : Trial f) : 0 ≤ QO 1 f f + ∑ i ∈ range 570, ip (Ff i) f ^2 := by
  have o1 : oth 1 = 0.999928 := by simp [oth]
  have o2 : oth 2 = 0.666 := by simp [oth]
  have o3 : oth 3 = 0.333928 := by simp [oth]
  have a := piece H B (o := 2) (k := 0) (by linarith) (by omega) (by simp +contextual)
    (count (by linarith) cA (Z := 4.0404/0.666) (by norm_num) fun x hx => by
      --> x : Space;  hx : x ≠ cA
      --> ⊢ -(4.0404 / 0.666) / ‖x - cA‖ - bohrLevel (4.0404 / 0.666) 9 ≤ Wt 2 x / oth 2
      have := (g_bd G (norm_sub_pos_iff.2 hx)).2
      --> this : gfun ‖x - cA‖ ≤ 1.0101 / ‖x - cA‖ + 71e-5
      rw [Wt2, o2, bohrLevel]; simp only [div_eq_mul_inv _ ‖_‖] at *; norm_num at this ⊢; /-> this : gfun ‖x - cA‖ ≤ 10101 / 10000 * ‖x - cA‖⁻¹ + 71 / 100000  ⊢ 8281 / 45000 ≤ 91 / 15 * ‖x - cA‖⁻¹ + (627 / 5000 - 4 * gfun ‖x - cA‖) / (333 / 500) -/ linarith)
    (by simpa only [zero_add] using B.2.2.1.1) hf
  --> a : 0 ≤ QO 2 f f + ∑ i ∈ range 285, ip (Ff (0 + i)) f ^ 2
  have b := piece H B (o := 3) (k := 285) (by linarith) (by omega) (by simp)
    (count (by linarith) cB (Z := 2.0202/0.333928) (by norm_num) fun x hx => by
      --> x : Space;  hx : x ≠ cB
      --> ⊢ -(2.0202 / 0.333928) / ‖x - cB‖ - bohrLevel (2.0202 / 0.333928) 9 ≤ Wt 3 x / oth 3
      have := (g_bd G (norm_sub_pos_iff.2 hx)).2
      --> this : gfun ‖x - cB‖ ≤ 1.0101 / ‖x - cB‖ + 71e-5
      rw [Wt3, o3, bohrLevel]; simp only [div_eq_mul_inv _ ‖_‖] at *; norm_num at this ⊢; linarith) B.2.2.1.2 hf
  --> b : 0 ≤ QO 3 f f + ∑ i ∈ range 285, ip (Ff (285 + i)) f ^ 2
  rw [QO_self (by linarith) hf] at a b ⊢
  --> a : 0 ≤ ((oth 2 / 2 * ∫ (x : Space), gradSq f x) + ∫ (x : Space), Wt 2 x * f x ^ 2) + …
  --> b : 0 ≤ ((oth 3 / 2 * ∫ (x : Space), gradSq f x) + ∫ (x : Space), Wt 3 x * f x ^ 2) + …
  --> ⊢ 0 ≤ ((oth 1 / 2 * ∫ (x : Space), gradSq f x) + ∫ (x : Space), Wt 1 x * f x ^ 2) + ∑ i ∈ range 570, ip (Ff i) f ^ 2
  have : (∫ x, Wt 2 x * f x^2) + ∫ x, Wt 3 x * f x^2 ≤ ∫ x, Wt 1 x * f x^2 := by
    rw [← integral_add (by fun_prop) (by fun_prop)]
    --> ⊢ ∫ (a : Space), Wt 2 a * f a ^ 2 + Wt 3 a * f a ^ 2 ≤ ∫ (x : Space), Wt 1 x * f x ^ 2
    refine integral_mono (by fun_prop) (by fun_prop) fun x => ?_
    --> x : Space  ⊢ Wt 2 x * f x ^ 2 + Wt 3 x * f x ^ 2 ≤ Wt 1 x * f x ^ 2
    have : 0 ≤ SF x * f x^2 := by unfold SF KF; /-> ⊢ 0 ≤ (4 * (0.1 * rexp (-28e-4 * ‖x - cA‖ ^ 2)) + 2 * (0.1 * rexp (-28e-4 * ‖x - cB‖ ^ 2))) * f x ^ 2 -/ positivity
    simp only [Wt1]; /-> ⊢ Wt 2 x * f x ^ 2 + Wt 3 x * f x ^ 2 ≤ (Wt 2 x + Wt 3 x + SF x) * f x ^ 2 -/ linarith
  rw [show 570 = 285+285 from rfl, sum_range_add]
  --> ⊢ 0 ≤ … + (∑ x ∈ range 285, ip (Ff x) f ^ 2 + ∑ x ∈ range 285, ip (Ff (285 + x)) f ^ 2)
  simp only [zero_add, o1, o2, o3] at *; /-> o1 o2 o3 : True;  a : 0 ≤ ((0.666 / 2 * ∫ (x : Space), gradSq f x) + ∫ (x : Space), Wt 2 x * f x ^ 2) + ∑ x ∈ range 285, ip (Ff x) f ^ 2;  b : 0 ≤ ((0.333928 / 2 * ∫ (x : Space), gradSq f x) + ∫ (x : Space), Wt 3 x * f x ^ 2) + …  ⊢ 0 ≤ ((0.999928 / 2 * ∫ (x : Space), gradSq f x) + ∫ (x : Space), Wt 1 x * f x ^ 2) + … -/ linarith
theorem Qproj {f} (hf : Trial f) (c : ℕ → ℝ) : 2 * ∑ i ∈ range (570+nB), c i * ip (Ff i) f - quad (570+nB) gam c ≤
    QO 1 f f + ∑ i ∈ range 570, ip (Ff i) f ^2 + 0.03407 * ip f f := by
  have F := (QO_form 1).add (IsForm.sum isSubspace_trial (s := range 570) fun i _ =>
    (linearOn_overlap (D := Trial) (χ := Ff i) (fun f hf => by fun_prop)).isForm isSubspace_trial)
  --> F : IsForm Trial fun f g => QO 1 f g + ∑ a ∈ range 570, (∫ (x : Space), Ff a x * f x) * ∫ (x : Space), Ff a x * g x
  have a := F.projection (n := 570+nB) (u := Uf) (fun f hf => by simpa only [sq, ip] using Qplus H B G hf) (fun _ _ => t_Uf _) hf c
  --> a : 2 * ∑ i ∈ range (570 + nB), c i * (QO 1 (Uf i) f + ∑ a ∈ range 570, (∫ (x : Space), Ff a x * Uf i x) * ∫ (x : Space), Ff a x * f x) - quad (570 + nB) (fun i j => QO 1 (Uf i) (Uf j) + ∑ a ∈ range 570, (∫ (x : Space), Ff a x * Uf i x) * ∫ (x : Space), Ff a x * Uf j x) c ≤ QO 1 f f + ∑ a ∈ range 570, (∫ (x : Space), Ff a x * f x) * ∫ (x : Space), Ff a x * f x
  have b := isForm_overlap.projection (n := 570+nB) (u := Rf) (fun f _ => integral_nonneg fun _ => mul_self_nonneg _)
    (fun _ _ => (t_Rf _).memLp) hf.memLp (fun i => -c i / 0.03407)
  --> b : ((2 * ∑ i ∈ range (570 + nB), -c i / 3407e-5 * ∫ (x : Space), Rf i x * f x) - quad (570 + nB) (fun i j => ∫ (x : Space), Rf i x * Rf j x) fun i => -c i / 3407e-5) ≤ ∫ (x : Space), f x * f x
  simp only [← ip.eq_1] at a b
  --> a : 2 * ∑ x ∈ range (570 + nB), c x * (QO 1 (Uf x) f + ∑ x_1 ∈ range 570, ip (Ff x_1) (Uf x) * ip (Ff x_1) f) - quad (570 + nB) (fun i j => QO 1 (Uf i) (Uf j) + ∑ x ∈ range 570, ip (Ff x) (Uf i) * ip (Ff x) (Uf j)) c ≤ QO 1 f f + ∑ x ∈ range 570, ip (Ff x) f * ip (Ff x) f
  --> b : (2 * ∑ x ∈ range (570 + nB), -c x / 3407e-5 * ip (Rf x) f - quad (570 + nB) (fun i j => ip (Rf i) (Rf j)) fun i => -c i / 3407e-5) ≤ ip f f
  have q : ∀ i < 570+nB, ∀ f, Trial f → QO 1 (Uf i) f = ip (Qf i) f := fun i hi f hf =>
    QO_PP H B (by norm_num [oth]) (B.1.1 _ hi) (fun y hy => if_neg hy) hf
  simp only [sq]
  --> ⊢ … ≤ QO 1 f f + ∑ x ∈ range 570, ip (Ff x) f * ip (Ff x) f + 3407e-5 * ip f f
  refine le_trans (le_of_eq ?_) (add_le_add a (mul_le_mul_of_nonneg_left b (by norm_num)))
  --> ⊢ … = 2 * ∑ x ∈ range (570 + nB), c x * (QO 1 (Uf x) f + ∑ x_1 ∈ range 570, ip (Ff x_1) (Uf x) * ip (Ff x_1) f) - quad (570 + nB) (fun i j => QO 1 (Uf i) (Uf j) + ∑ x ∈ range 570, ip (Ff x) (Uf i) * ip (Ff x) (Uf j)) c + 3407e-5 * (2 * ∑ x ∈ range (570 + nB), -c x / 3407e-5 * ip (Rf x) f - quad (570 + nB) (fun i j => ip (Rf i) (Rf j)) fun i => -c i / 3407e-5)
  rw [mul_sub, sub_add_sub_comm]; congr 1
  --> ⊢ … = … + 3407e-5 * (2 * …)
  · simp only [mul_sum, ← sum_add_distrib]; refine sc fun i hi => ?_
    --> i : ℕ;  hi : i < 570 + nB
    --> ⊢ 2 * (c i * ip (Ff i) f) = 2 * (c i * (QO 1 (Uf i) f + ∑ x ∈ range 570, ip (Ff x) (Uf i) * ip (Ff x) f)) + 3407e-5 * (2 * (-c i / 3407e-5 * ip (Rf i) f))
    rw [q i hi f hf, Rf_ok i hf, sc (f := fun j => mFU j i * _) fun j hj => by rw [mFU_ok H B (by omega) hi]]; /-> ⊢ 2 * (c i * ip (Ff i) f) = 2 * (c i * (ip (Qf i) f + …)) + 3407e-5 * (2 * (-c i / 3407e-5 * (ip (Qf i) f + ∑ i_1 ∈ range 570, ip (Ff i_1) (Uf i) * ip (Ff i_1) f - ip (Ff i) f))) -/ ring
  --> ⊢ quad (570 + nB) gam c = … + 3407e-5 * …
  · simp only [quad, mul_sum, ← sum_add_distrib]; refine sc fun i hi => sc fun k hk => ?_
    --> i : ℕ;  hi : i < 570 + nB;  k : ℕ;  hk : k < 570 + nB
    --> ⊢ c i * gam i k * c k = c i * (QO 1 (Uf i) (Uf k) + ∑ x ∈ range 570, ip (Ff x) (Uf i) * ip (Ff x) (Uf k)) * c k + 3407e-5 * (-c i / 3407e-5 * ip (Rf i) (Rf k) * (-c k / 3407e-5))
    rw [q i hi _ (t_Uf _), gam_ok H B hi hk, sc (f := fun j => mFU j i * _) fun j hj => by rw [mFU_ok H B (by omega) hi, mFU_ok H B (by omega) hk]]; /-> ⊢ c i * (ip (Qf i) (Uf k) + ∑ i_1 ∈ range 570, ip (Ff i_1) (Uf i) * ip (Ff i_1) (Uf k) + ip (Rf i) (Rf k) / 3407e-5) * c k = c i * (ip (Qf i) (Uf k) + …) * c k + … -/ ring
theorem Qmm {f} (hf : Trial f) : quad nB mm (fun b => ip (bf b) f) ≤ QO 1 f f + 0.03407 * ip f f := by
  have a := Qproj H B G hf fun i => ∑ c ∈ range (570+nB), ip (Ff c) f * lam c i
  --> a : (2 * ∑ i ∈ range (570 + nB), (∑ c ∈ range (570 + nB), ip (Ff c) f * lam c i) * ip (Ff i) f - quad (570 + nB) gam fun i => ∑ c ∈ range (570 + nB), ip (Ff c) f * lam c i) ≤ QO 1 f f + ∑ i ∈ range 570, ip (Ff i) f ^ 2 + 3407e-5 * ip f f
  have b := quad_le B.2.2.2.1 fun c => ip (Ff c) f
  --> b : (quad (570 + nB) (fun i j => if i < 570 ∨ j < 570 then if i = j then 1 else 0 else mm (i - 570) (j - 570)) fun c => ip (Ff c) f) ≤ quad (570 + nB) (fun i j => 2 * lam i j - ∑ j_1 ∈ range (lL i), lam i (iL i j_1) * lg (iL i j_1) j) fun c => ip (Ff c) f
  replace a := (sub_le_sub_left (quad_le B.2.2.2.2.2.1 _) _).trans a
  --> a : (… - quad (570 + nB) gamd …) ≤ …
  rw [quad_conj'] at a
  --> a : (… - quad (570 + nB) (fun a b => ∑ i ∈ range (570 + nB), lam a i * ∑ j ∈ range (570 + nB), lam b j * gamd i j) fun c => ip (Ff c) f) ≤ …
  rw [quad_sub, quad_mul] at b
  --> b : … ≤ (2 * quad (570 + nB) lam fun c => ip (Ff c) f) - quad (570 + nB) (fun i j => …) fun c => ip (Ff c) f
  have e1 : ∑ i ∈ range (570+nB), (∑ c ∈ range (570+nB), ip (Ff c) f * lam c i) * ip (Ff i) f = quad (570+nB) lam fun c => ip (Ff c) f := by
    simp only [sum_mul]; /-> ⊢ ∑ x ∈ range (570 + nB), ∑ i ∈ range (570 + nB), ip (Ff i) f * lam i x * ip (Ff x) f = … -/ exact sum_comm
  have e2 : ∀ x, quad (570+nB) (fun c d => ∑ j ∈ range (lL c), lam c (iL c j) * lg (iL c j) d) x =
      quad (570+nB) (fun a b => ∑ i ∈ range (570+nB), lam a i * ∑ j ∈ range (570+nB), lam b j * gamd i j) x := fun x =>
    sc fun c hc => sc fun d hd => by
      --> x : ℕ → ℝ;  c : ℕ;  hc : c < 570 + nB;  d : ℕ;  hd : d < 570 + nB
      --> ⊢ x c * (fun c d => ∑ j ∈ range (lL c), lam c (iL c j) * lg (iL c j) d) c d * x d = x c * (fun a b => ∑ i ∈ range (570 + nB), lam a i * ∑ j ∈ range (570 + nB), lam b j * gamd i j) c d * x d
      congr 2; /-> ⊢ (fun c d => ∑ j ∈ range (lL c), lam c (iL c j) * lg (iL c j) d) c d = (fun a b => ∑ i ∈ range (570 + nB), lam a i * ∑ j ∈ range (570 + nB), lam b j * gamd i j) c d -/ exact Sp.eq' (B.2.1 c hc).2.2 _ fun _ _ _ => Sp.eq (B.2.1 d hd).2.2 _
  have e3 : ∀ n x, quad (n+nB) (fun c d => if c < n ∨ d < n then (if c = d then 1 else 0) else mm (c-n) (d-n)) x =
      ∑ i ∈ range n, x i^2 + quad nB mm fun b => x (n+b) := fun n x => by
    --> n : ℕ;  x : ℕ → ℝ
    --> ⊢ quad (n + nB) (fun c d => if c < n ∨ d < n then if c = d then 1 else 0 else mm (c - n) (d - n)) x = ∑ i ∈ range n, x i ^ 2 + quad nB mm fun b => x (n + b)
    rw [quad, sum_range_add]; congr 1
    --> ⊢ ∑ x_1 ∈ range n, ∑ j ∈ range (n + nB), (x x_1 * if x_1 < n ∨ j < n then if x_1 = j then 1 else 0 else mm (x_1 - n) (j - n)) * x j = ∑ i ∈ range n, x i ^ 2
    · exact sc fun i hi => by simp [hi, sq]; /-> i : ℕ;  hi : i < n  ⊢ n + nB ≤ i → x i = 0 -/ omega
    --> ⊢ ∑ x_1 ∈ range nB, ∑ j ∈ range (n + nB), (x (n + x_1) * if n + x_1 < n ∨ j < n then if n + x_1 = j then 1 else 0 else mm (n + x_1 - n) (j - n)) * x j = quad nB mm fun b => x (n + b)
    · refine sc fun i hi => ?_
      --> i : ℕ;  hi : i < nB
      --> ⊢ ∑ j ∈ range (n + nB), (x (n + i) * if n + i < n ∨ j < n then if n + i = j then 1 else 0 else mm (n + i - n) (j - n)) * x j = ∑ j ∈ range nB, (fun b => x (n + b)) i * mm i j * (fun b => x (n + b)) j
      rw [sum_range_add, sum_eq_zero fun j hj => by rw [mem_range] at hj; simp [hj, show n+i ≠ j by omega]]; /-> ⊢ 0 + ∑ x_1 ∈ range nB, (x (n + i) * if n + i < n ∨ n + x_1 < n then if n + i = n + x_1 then 1 else 0 else mm (n + i - n) (n + x_1 - n)) * x (n + x_1) = … -/ simp
  have e4 : quad nB mm (fun b => ip (Ff (570+b)) f) = quad nB mm fun b => ip (bf b) f :=
    sc fun i hi => sc fun j hj => by simp only [(Ff_b H B hi).1, (Ff_b H B hj).1]
  rw [e2, e3, e4] at b; /-> b : (∑ i ∈ range 570, ip (Ff i) f ^ 2 + quad nB mm fun b => ip (bf b) f) ≤ … - quad (570 + nB) (fun a b => ∑ i ∈ range (570 + nB), lam a i * ∑ j ∈ range (570 + nB), lam b j * gamd i j) fun c => ip (Ff c) f -/ linarith
end
def V1 (x : Space) : ℝ := SF x - 4/‖x-cA‖ - 2/‖x-cB‖
@[fun_prop] theorem tm_SF : Tempered SF := by
  have : SF = fun x => Wt 1 x - Wt 2 x - Wt 3 x := by ext x; rw [Wt1]; /-> x : Space  ⊢ SF x = Wt 2 x + Wt 3 x + SF x - Wt 2 x - Wt 3 x -/ ring
  rw [this]; /-> ⊢ Tempered fun x => Wt 1 x - Wt 2 x - Wt 3 x -/ fun_prop
theorem w_V1 : Weight V1 := by unfold V1; /-> ⊢ Weight fun x => SF x - 4 / ‖x - cA‖ - 2 / ‖x - cB‖ -/ fun_prop
theorem one_body (H : One.Facts) (B : OneB.Facts) (G : Grid.Facts) {f} (hf : Test f) :
    quad nB mm (fun b => ip (bf b) f) ≤ form₁ V1 f f + 0.222 * ∫ x, f x^2 := by
  have a := Qmm H B G hf.trial
  --> a : (quad nB mm fun b => ip (bf b) f) ≤ QO 1 f f + 3407e-5 * ip f f
  have o1 : oth 1 = 0.999928 := by simp [oth]
  have w := w_V1
  --> w : Weight V1
  rw [QO_self (by linarith) hf.trial, o1, ip] at a
  --> a : (quad nB mm fun b => ip (bf b) f) ≤ ((0.999928 / 2 * ∫ (x : Space), gradSq f x) + ∫ (x : Space), Wt 1 x * f x ^ 2) + 3407e-5 * ∫ (x : Space), f x * f x
  rw [form₁_self w hf.trial]
  --> ⊢ (quad nB mm fun b => ip (bf b) f) ≤ ((∫ (x : Space), gradSq f x) / 2 + ∫ (x : Space), V1 x * f x ^ 2) + 0.222 * ∫ (x : Space), f x ^ 2
  have : ∫ x, Wt 1 x * f x^2 ≤ ∫ x, (V1 x * f x^2 + 0.18793 * f x^2 + 0.000006 * (1/‖x-cA‖^2 * f x^2) + 0.000003 * (1/‖x-cB‖^2 * f x^2)) :=
    integral_mono_ae (by fun_prop) (by fun_prop) (by
      --> ⊢ (fun x => Wt 1 x * f x ^ 2) ≤ᵐ[volume] fun x => V1 x * f x ^ 2 + 0.18793 * f x ^ 2 + 6e-6 * (1 / ‖x - cA‖ ^ 2 * f x ^ 2) + 3e-6 * (1 / ‖x - cB‖ ^ 2 * f x ^ 2)
      filter_upwards [volume.ae_ne cA, volume.ae_ne cB] with x p q
      --> x : Space;  p : x ≠ cA;  q : x ≠ cB  ⊢ Wt 1 x * f x ^ 2 ≤ …
      have p := mul_le_mul_of_nonneg_right (g_bd G (norm_sub_pos_iff.2 p)).1 (sq_nonneg (f x))
      --> p : 1 / ‖x - cA‖ * f x ^ 2 ≤ (gfun ‖x - cA‖ + 15e-7 * (1 / ‖x - cA‖ ^ 2)) * f x ^ 2
      have q := mul_le_mul_of_nonneg_right (g_bd G (norm_sub_pos_iff.2 q)).1 (sq_nonneg (f x))
      --> q : 1 / ‖x - cB‖ * f x ^ 2 ≤ (gfun ‖x - cB‖ + 15e-7 * (1 / ‖x - cB‖ ^ 2)) * f x ^ 2
      rw [Wt1, Wt2, Wt3, V1]; /-> ⊢ (0.1254 - 4 * gfun ‖x - cA‖ + (6253e-5 - 2 * gfun ‖x - cB‖) + SF x) * f x ^ 2 ≤ (SF x - 4 / ‖x - cA‖ - 2 / ‖x - cB‖) * f x ^ 2 + 0.18793 * f x ^ 2 + 6e-6 * (1 / ‖x - cA‖ ^ 2 * f x ^ 2) + 3e-6 * (1 / ‖x - cB‖ ^ 2 * f x ^ 2) -/ linear_combination 4*p+2*q)
  simp (disch := fun_prop) only [integral_add, integral_const_mul] at this
  --> this : ∫ (x : Space), Wt 1 x * f x ^ 2 ≤ (((∫ (a : Space), V1 a * f a ^ 2) + 0.18793 * ∫ (a : Space), f a ^ 2) + 6e-6 * ∫ (a : Space), 1 / ‖a - cA‖ ^ 2 * f a ^ 2) + 3e-6 * ∫ (a : Space), 1 / ‖a - cB‖ ^ 2 * f a ^ 2
  simp only [← sq] at a
  --> a : (quad nB mm fun b => ip (bf b) f) ≤ … + 3407e-5 * ∫ (x : Space), f x ^ 2
  linarith [hardy hf cA, hardy hf cB]
end HB
end
end

-- Module TwoC
def TwoC.Facts : Prop :=
  ((∀ «m» : ℕ, «m» < ((4 : ℕ) * Numerics.«nP») → ((∀ «j» : ℕ, «j» < (Numerics.«lT» «m») → ((Numerics.«iT» «m» «j») < Numerics.«nB»)) ∧ (∀ «z» : ℕ, «z» < Numerics.«nB» → (((∑ «j» ∈ Finset.range (Numerics.«lT» «m»), (if ((Numerics.«iT» «m» «j») = «z») then (1 : ℕ) else (0 : … (the rest restates the numerics in Lean)
section
noncomputable section
namespace HB
open QM Numerics Finset Real
def pf (n : ℕ) (X : ℕ → ℕ → ℝ) (f : ℕ → Fn) : Fn2 := lc (range n ×ˢ range n) (fun a => X a.1 a.2) fun a => tp (f a.1) (f a.2)
theorem Tm.pf {n X f} (h : ∀ i, Trial (f i)) : Tm (pf n X f) := .lc fun _ => .tp (h _) (h _)
def chi (k : ℕ) : Fn2 := pf nB (fun a b => xco k a b + xco k b a) bf
theorem tm_chi (k) : Tm (chi k) := .pf t_bf
theorem pf_sym (n X f z) : pf n (fun a b => X a b + X b a) f z = pf n X f z + pf n X f z.swap := by
  simp only [pf, lc, sum_product, add_mul, sum_add_distrib]; congr 1
  --> ⊢ ∑ x ∈ range n, ∑ x_1 ∈ range n, X x_1 x * tp (f x) (f x_1) z = ∑ x ∈ range n, ∑ x_1 ∈ range n, X x x_1 * tp (f x) (f x_1) z.swap
  rw [sum_comm]; /-> ⊢ ∑ y ∈ range n, ∑ x ∈ range n, X y x * tp (f x) (f y) z = … -/ simp [tp, mul_comm]
def PF (x : ℕ) : Fn2 := if x < nM*nM then tp (orb (x/nM)) (orb (x%nM)) else chi (x-nM*nM)
theorem dml {x n : ℕ} (h : x < n*n) : x/n < n ∧ x%n < n :=
  ⟨Nat.div_lt_of_lt_mul h, Nat.mod_lt _ (Nat.pos_of_ne_zero (by rintro rfl; simp at h))⟩
theorem sum22 {α β γ δ : Type} (s : Finset α) (t : Finset β) (u : Finset γ) (v : Finset δ) (f : α → β → γ → δ → ℝ) :
    ∑ a ∈ s, ∑ b ∈ t, ∑ c ∈ u, ∑ d ∈ v, f a b c d = ∑ c ∈ u, ∑ d ∈ v, ∑ a ∈ s, ∑ b ∈ t, f a b c d := by
  rw [sum_comm_cycle]; exact sum_congr rfl fun _ _ => sum_comm_cycle
variable (H : Two.Facts) (B : TwoB.Facts) (C : TwoC.Facts)
include C
theorem chi_pr (k) : chi k = pf (4*nP) (xf k) pr := by
  have : pf nB (xco k) bf = pf (4*nP) (xm k) pr := by
    ext z
    --> z : Space × Space  ⊢ pf nB (xco k) bf z = pf (4 * nP) (xm k) pr z
    simp only [pf, lc, sum_product, tp, bf, sum_mul_sum]; simp only [mul_sum]
    --> ⊢ ∑ x ∈ range nB, ∑ x_1 ∈ range nB, ∑ x_2 ∈ range (4 * nP), ∑ i ∈ range (4 * nP), xco k x x_1 * (bco x x_2 * pr x_2 z.1 * (bco x_1 i * pr i z.2)) = ∑ x ∈ range (4 * nP), ∑ x_1 ∈ range (4 * nP), xm k x x_1 * (pr x z.1 * pr x_1 z.2)
    rw [sum22]; refine sc fun m hm => sc fun n hn => ?_
    --> m : ℕ;  hm : m < 4 * nP;  n : ℕ;  hn : n < 4 * nP
    --> ⊢ ∑ a ∈ range nB, ∑ b ∈ range nB, xco k a b * (bco a m * pr m z.1 * (bco b n * pr n z.2)) = xm k m n * (pr m z.1 * pr n z.2)
    have : xm k m n = ∑ a ∈ range nB, bco a m * ∑ b ∈ range nB, bco b n * xco k a b :=
      Sp.eq' (w := fun a => bco a m) (C.1.1 m hm) _ fun _ _ _ => Sp.eq (w := fun a => bco a n) (C.1.1 n hn) _
    simp only [this, mul_sum, sum_mul]; /-> ⊢ … = ∑ x ∈ range nB, ∑ i ∈ range nB, bco x m * (bco i n * xco k x i) * (pr m z.1 * pr n z.2) -/ exact sc fun _ _ => sc fun _ _ => by ring
  ext z; unfold chi xf; /-> z : Space × Space  ⊢ pf nB (fun a b => xco k a b + xco k b a) bf z = pf (4 * nP) (fun m n => xm k m n + xm k n m) pr z -/ simp only [pf_sym, this]
theorem chi_uu {k} (hk : k < nK) {G} (hG : Tm G) (g : ℕ → ℕ → ℝ) (e : ∀ m < 4*nP, ∀ n < 4*nP, g m n = UU (tp (pr m) (pr n)) G) :
    ∑ m ∈ range (4*nP), ∑ j ∈ range (lM k m), xv k m j * g m (iM k m j) = UU (chi k) G := by
  rw [chi_pr C, pf, UU_l (fun _ => .tp (t_pr _) (t_pr _)) hG, sum_product]
  --> ⊢ … = ∑ x ∈ range (4 * nP), ∑ y ∈ range (4 * nP), xf k (x, y).1 (x, y).2 * UU (tp (pr (x, y).1) (pr (x, y).2)) G
  exact sc fun m hm => Sp.eq' (w := xf k m) (C.1.2.1 k hk m hm) _ fun _ _ h => e m hm _ h
include H
theorem kg_ok {k a b} (hk : k < nK) (ha : a < 4*nP) (hb : b < 4*nP) : kg k a b = UU (chi k) (tp (pr a) (pr b)) := by
  have h : ∀ a < 4*nP, ∀ b < 4*nP, k0 k a b = UU (chi k) (tp (pr a) (pr b)) := fun a ha b hb =>
    chi_uu C hk (.tp (t_pr _) (t_pr _)) (fun m n => up4 m n a b) fun m hm n hn => up4_ok H hm hn ha hb
  unfold kg kt; split_ifs
  --> h✝ : kmask k a b = 1  ⊢ k0 k a b = UU (chi k) (tp (pr a) (pr b))
  · exact h a ha b hb
  --> h✝¹ : ¬kmask k a b = 1;  h✝ : kmask k b a = 1  ⊢ k0 k b a = UU (chi k) (tp (pr a) (pr b))
  · rw [h b hb a ha, ← UU_swap]; congr 1 <;> ext z
    --> z : Space × Space  ⊢ chi k z.swap = chi k z
    · simp only [chi, pf_sym, Prod.swap_swap]; /-> ⊢ pf nB (xco k) bf z.swap + pf nB (xco k) bf z = pf nB (xco k) bf z + pf nB (xco k) bf z.swap -/ ring
    --> z : Space × Space  ⊢ tp (pr b) (pr a) z.swap = tp (pr a) (pr b) z
    · exact mul_comm _ _
  --> h✝¹ : ¬kmask k a b = 1;  h✝ : ¬kmask k b a = 1  ⊢ k0 k a b = UU (chi k) (tp (pr a) (pr b))
  · exact h a ha b hb
include B
theorem ux_ok {x y} (hx : x < nM*nM+nK) (hy : y < nM*nM+nK) : ux x y = UU (PF x) (PF y) := by
  have h1 : ∀ k < nK, ∀ p < nM, ∀ q < nM, ko k p q = UU (chi k) (tp (orb p) (orb q)) := fun k hk p hp q hq =>
    (spO B hp).uu (spO B hq) t_bf (tm_chi k) fun i hi j hj =>
      have a := spB B ((spO B hp).1 i hi)
      have b := spB B ((spO B hq).1 j hj)
      a.uu b t_pr (tm_chi k) fun i hi j hj => kg_ok H C hk (a.1 i hi) (b.1 j hj)
  have h2 : ∀ k < nK, ∀ l < nK, kk k l = UU (chi l) (chi k) := fun k hk l hl =>
    chi_uu C hl (tm_chi k) (kg k) fun m hm n hn => by rw [UU_comm, kg_ok H C hk hm hn]
  unfold ux PF kkt; split_ifs with a b b
  --> a : x < nM * nM;  b : y < nM * nM
  --> ⊢ uo (x / nM) (x % nM) (y / nM) (y % nM) = UU (tp (orb (x / nM)) (orb (x % nM))) (tp (orb (y / nM)) (orb (y % nM)))
  · exact uo_ok H B (dml a).1 (dml a).2 (dml b).1 (dml b).2
  --> a : x < nM * nM;  b : ¬y < nM * nM
  --> ⊢ ko (y - nM * nM) (x / nM) (x % nM) = UU (tp (orb (x / nM)) (orb (x % nM))) (chi (y - nM * nM))
  · rw [UU_comm]; /-> ⊢ ko (y - nM * nM) (x / nM) (x % nM) = UU (chi (y - nM * nM)) (tp (orb (x / nM)) (orb (x % nM))) -/ exact h1 _ (by omega) _ (dml a).1 _ (dml a).2
  --> a : ¬x < nM * nM;  b : y < nM * nM
  --> ⊢ ko (x - nM * nM) (y / nM) (y % nM) = UU (chi (x - nM * nM)) (tp (orb (y / nM)) (orb (y % nM)))
  · exact h1 _ (by omega) _ (dml b).1 _ (dml b).2
  --> a : ¬x < nM * nM;  b : ¬y < nM * nM;  h✝ : y - nM * nM ≤ x - nM * nM
  --> ⊢ kk (x - nM * nM) (y - nM * nM) = UU (chi (x - nM * nM)) (chi (y - nM * nM))
  · rw [UU_comm]; /-> ⊢ kk (x - nM * nM) (y - nM * nM) = UU (chi (y - nM * nM)) (chi (x - nM * nM)) -/ exact h2 _ (by omega) _ (by omega)
  --> a : ¬x < nM * nM;  b : ¬y < nM * nM;  h✝ : ¬y - nM * nM ≤ x - nM * nM
  --> ⊢ kk (y - nM * nM) (x - nM * nM) = UU (chi (x - nM * nM)) (chi (y - nM * nM))
  · exact h2 _ (by omega) _ (by omega)
omit H B C in
theorem Sp.ipb (O : One.Facts) (OB : OneB.Facts) {w v l k ix jx} (a : Sp nB w l ix) (b : Sp nB v k jx) :
    ∑ i ∈ range l, w (ix i) * ∑ j ∈ range k, v (jx j) * sbb (ix i) (jx j) = ip (HB.lc (range nB) w bf) (HB.lc (range nB) v bf) := by
  rw [ip_l t_bf (t_lc t_bf)]; refine a.eq' _ fun i _ hi => ?_
  --> i : ℕ;  x✝ : i < l;  hi : ix i < nB
  --> ⊢ ∑ j ∈ range k, v (jx j) * sbb (ix i) (jx j) = ip (bf (ix i)) (HB.lc (range nB) v bf)
  rw [ip_r t_bf (t_bf _)]; /-> ⊢ ∑ j ∈ range k, v (jx j) * sbb (ix i) (jx j) = ∑ i_1 ∈ range nB, v i_1 * ip (bf (ix i)) (bf i_1) -/ exact b.eq' _ fun j _ hj => sbb_ok O OB hi hj
end HB
end
end

-- Module Vc
section
noncomputable section
namespace HB
open QM Numerics Finset Real
def qv {ι : Type} (s : Finset ι) (M : ι → ι → ℝ) (v : ι → Fock) : ℝ := ∑ i ∈ s, ∑ j ∈ s, M i j * inner ℝ (v i) (v j)
theorem qv_conj {ι κ : Type} (s : Finset ι) (t : Finset κ) (M : ι → ι → ℝ) (C : κ → ι → ℝ) (v : κ → Fock) :
    qv s M (fun i => ∑ a ∈ t, C a i • v a) = qv t (fun a b => ∑ i ∈ s, C a i * ∑ j ∈ s, C b j * M i j) v := by
  simp only [qv, sum_inner]; simp only [inner_sum, real_inner_smul_left, real_inner_smul_right, mul_sum, sum_mul]
  --> ⊢ ∑ x ∈ s, ∑ x_1 ∈ s, ∑ x_2 ∈ t, ∑ i ∈ t, M x x_1 * (C i x_1 * (C x_2 x * inner ℝ (v x_2) (v i))) = ∑ x ∈ t, ∑ x_1 ∈ t, ∑ x_2 ∈ s, ∑ i ∈ s, C x x_2 * (C x_1 i * M x_2 i) * inner ℝ (v x) (v x_1)
  rw [sum_comm_cycle]; refine sum_congr rfl fun _ _ => ?_
  --> x✝¹ : κ;  x✝ : x✝¹ ∈ t
  --> ⊢ ∑ x ∈ s, ∑ y ∈ s, ∑ i ∈ t, M x y * (C i y * (C x✝¹ x * inner ℝ (v x✝¹) (v i))) = ∑ x ∈ t, ∑ x_1 ∈ s, ∑ i ∈ s, C x✝¹ x_1 * (C x i * M x_1 i) * inner ℝ (v x✝¹) (v x)
  rw [sum_comm_cycle]; /-> ⊢ ∑ z ∈ t, ∑ x ∈ s, ∑ y ∈ s, M x y * (C z y * (C x✝¹ x * inner ℝ (v x✝¹) (v z))) = … -/ exact sum_congr rfl fun _ _ => sum_congr rfl fun _ _ => sum_congr rfl fun _ _ => by ring
theorem qv_congr {ι : Type} {s : Finset ι} {M N v} (h : ∀ i ∈ s, ∀ j ∈ s, M i j = N i j) : qv s M v = qv s N v :=
  sum_congr rfl fun i hi => sum_congr rfl fun j hj => by rw [h i hi j hj]
theorem qv_nn {ι : Type} {s : Finset ι} {n M} (h : psd n M) (e : ι → ℕ) (he : ∀ i ∈ s, e i < n) (v) :
    0 ≤ qv s (fun i j => M (e i) (e j)) v := by
  have : 0 ≤ qv _ _ _ := Fock.sum_inner_nonneg h fun i => ∑ a ∈ s, (if e a = i then (1:ℝ) else 0) • v a
  --> this : 0 ≤ qv (range n) M fun i => ∑ a ∈ s, (if e a = i then 1 else 0) • v a
  rw [qv_conj] at this
  --> this : 0 ≤ qv s (fun a b => ∑ i ∈ range n, (if e a = i then 1 else 0) * ∑ j ∈ range n, (if e b = j then 1 else 0) * M i j) v
  exact this.trans_eq (qv_congr fun i hi j hj => by simp [he i hi, he j hj])
theorem qv_le {ι : Type} {s : Finset ι} {n} {M N : ℕ → ℕ → ℝ} (h : psd n fun i j => M i j - N i j) (e : ι → ℕ) (he : ∀ i ∈ s, e i < n) (v) :
    qv s (fun i j => N (e i) (e j)) v ≤ qv s (fun i j => M (e i) (e j)) v := by
  simpa [qv, sub_mul] using qv_nn h e he v
theorem qv_id (n v) : qv (range n) (fun i j => if i = j then 1 else 0) v = ∑ i ∈ range n, inner ℝ (v i) (v i) :=
  sc fun i hi => by simp only [ite_mul, one_mul, zero_mul, sum_ite_eq, mem_range, hi, if_true]
theorem flat {M : Type*} [AddCommMonoid M] (n m : ℕ) (f : ℕ → M) : ∑ x ∈ range (n*m), f x = ∑ a ∈ range n, ∑ b ∈ range m, f (a*m+b) := by
  rw [← sum_range_div_mod n m]; simp only [Nat.div_add_mod']
theorem dv {a b n : ℕ} (h : b < n) : (a*n+b)/n = a ∧ (a*n+b)%n = b :=
  ⟨by rw [add_comm, Nat.add_mul_div_right _ _ (by omega), Nat.div_eq_of_lt h, zero_add], Nat.mul_add_mod_of_lt h⟩
def S2 (f : ℕ → ℕ → ℝ) : ℝ := ∑ a ∈ range nM, ∑ b ∈ range nM, f a b
def S4 (f : ℕ → ℕ → ℕ → ℕ → ℝ) : ℝ := S2 fun a b => S2 (f a b)
theorem S2c {f g} (h : ∀ a < nM, ∀ b < nM, f a b = g a b) : S2 f = S2 g := sc fun a ha => sc (h a ha)
theorem S2s (f) : S2 f = S2 fun a b => f b a := sum_comm
theorem qv_flat (M) (v : ℕ → ℕ → Fock) : qv (range (nM*nM)) M (fun x => v (x/nM) (x%nM)) =
    S4 fun a b c d => M (a*nM+b) (c*nM+d) * inner ℝ (v a b) (v c d) := by
  simp only [qv, flat]; /-> ⊢ ∑ a ∈ range nM, ∑ b ∈ range nM, ∑ a_1 ∈ range nM, ∑ b_1 ∈ range nM, M (a * nM + b) (a_1 * nM + b_1) * inner ℝ (v ((a * nM + b) / nM) ((a * nM + b) % nM)) (v ((a_1 * nM + b_1) / nM) ((a_1 * nM + b_1) % nM)) = … -/ exact S2c fun a _ b hb => S2c fun c _ d hd => by simp only [dv hb, dv hd]
theorem S4s (f) : S4 f = S4 fun a b c d => f b a d c := (S2s _).trans (S2c fun _ _ _ _ => S2s _)
theorem S4m (f) : S4 f = S4 fun a b c d => f a c b d := sc fun _ _ => sum_comm
theorem S4l (f) : S4 f = S4 fun a b c d => f a b d c := S2c fun _ _ _ _ => S2s _
theorem mz (a b c : ℝ) : (if a = 0 ∨ b = 0 then 0 else a*b*c) = a*b*c := by
  split_ifs with h
  --> h : a = 0 ∨ b = 0  ⊢ 0 = a * b * c
  · rcases h with h | h <;> simp [h]
  --> h : ¬(a = 0 ∨ b = 0)  ⊢ a * b * c = a * b * c
  · rfl
end HB
end
end

-- Module Baz
def Baz.Facts : Prop :=
  ((∀ «g» : ℕ, «g» < Numerics.«nGr» → (∀ «x» : ℕ, «x» < ((Numerics.«nM» * Numerics.«nM») + Numerics.«nK») → ((Numerics.«gad» «g» «x») < (Numerics.«gsz» «g»)))) ∧ (∀ «g» : ℕ, «g» < Numerics.«nGr» → (∀ «a» : ℕ, «a» < (Numerics.«gsz» «g») → ((((Numerics.«gof» «g») + «a») < … (the rest restates the numerics in Lean)
section
noncomputable section
namespace HB
open QM Numerics Finset Real
def YY (g m x : ℕ) : ℝ := ∑ a ∈ range (gsz g), yy g m a * wv g a x
def CC (y x : ℕ) : ℝ := ∑ g ∈ range nGr, ∑ m ∈ range (gsz g), YY g m x * YY g m y
theorem ytri {g k n} (h : k < n) (f : ℕ → ℝ) : ∑ a ∈ range (k+1), yy g k a * f a = ∑ a ∈ range n, yy g k a * f a :=
  sum_subset (range_mono h) fun a _ ha => by rw [mem_range] at ha; /-> ha : ¬a < k + 1  ⊢ yy g k a * f a = 0 -/ rw [yy, if_neg (by omega), zero_mul]
theorem ytri2 {g a b n} (h : max a b ≤ n) : ∑ k ∈ range (n - max a b), yy g (max a b+k) a * yy g (max a b+k) b = ∑ k ∈ range n, yy g k a * yy g k b := by
  rw [← Nat.add_sub_cancel' h, sum_range_add, Nat.add_sub_cancel_left, sum_eq_zero (s := range (max a b)), zero_add]
  --> ⊢ ∀ x ∈ range (max a b), yy g x a * yy g x b = 0
  intro k hk; rw [mem_range] at hk; unfold yy; /-> k : ℕ;  hk : k < max a b  ⊢ ((if a ≤ k then yd (yof g + k * (k + 1) / 2 + a) else 0) * if b ≤ k then yd (yof g + k * (k + 1) / 2 + b) else 0) = 0 -/ split_ifs <;> first | omega | simp
variable (Z : Baz.Facts)
include Z
theorem bz_ok {x y} (hx : x < nM*nM+nK) (hy : y < nM*nM+nK) : bz x y = CC y x := by
  refine sc fun g hg => ?_
  --> g : ℕ;  hg : g < nGr
  --> ⊢ (if gwd g x = 0 ∨ gwd g y = 0 then 0 else gwd g x * gwd g y * bt (gof g + gad g x) (gad g y)) = ∑ m ∈ range (gsz g), YY g m x * YY g m y
  have a := Z.1.1 g hg x hx
  --> a : gad g x < gsz g
  have b := Z.1.1 g hg y hy
  --> b : gad g y < gsz g
  obtain ⟨-, c, d, -⟩ := Z.1.2 g hg _ a
  --> c : ngr (gof g + gad g x) = g;  d : nps (gof g + gad g x) = gad g x
  rw [mz, bt, c, d, if_pos b, ytri2 (by omega), mul_sum]; refine sc fun m _ => ?_
  --> m : ℕ;  x✝ : m < gsz g
  --> ⊢ gwd g x * gwd g y * (yy g m (gad g x) * yy g m (gad g y)) = YY g m x * YY g m y
  simp [YY, wv, a, b]; /-> ⊢ … = yy g m (gad g x) * gwd g x * (yy g m (gad g y) * gwd g y) -/ ring
theorem baz_le {n} (A : ℕ → Fock) : qv (range (nM*nM+nK)) u2 (fun x => ∑ y ∈ range n, CC y x • A y) ≤ qv (range n) (fun x y => CC y x) A := by
  let ξ := fun g m => ∑ y ∈ range n, YY g m y • A y
  let I := (range nGr).sigma fun g => range (gsz g)
  let w := fun g a => ∑ m ∈ range (gsz g), yy g m a • ξ g m
  have F := fun i (h : i ∈ I) => Z.1.2 i.1 (mem_range.1 (mem_sigma.1 h).1) i.2 (mem_range.1 (mem_sigma.1 h).2)
  --> F : ∀ i ∈ I, gof i.fst + i.snd < nN ∧ ngr (gof i.fst + i.snd) = i.fst ∧ nps (gof i.fst + i.snd) = i.snd ∧ (∀ j < lW (gof i.fst + i.snd), iW (gof i.fst + i.snd) j < nM * nM + nK) ∧ ∀ z < nM * nM + nK, (∑ j ∈ range (lW (gof i.fst + i.snd)), if iW (gof i.fst + i.snd) j = z then 1 else 0) = 1 ∨ wv i.fst i.snd z = 0
  have e : ∀ x, ∑ y ∈ range n, CC y x • A y = ∑ i ∈ I, wv i.1 i.2 x • w i.1 i.2 := fun x => by
    --> x : ℕ  ⊢ ∑ y ∈ range n, CC y x • A y = ∑ i ∈ I, wv i.fst i.snd x • w i.fst i.snd
    simp only [CC, sum_smul, I, sum_sigma]; rw [sum_comm]; refine sc fun g _ => ?_
    --> g : ℕ;  x✝ : g < nGr
    --> ⊢ ∑ x_1 ∈ range n, ∑ i ∈ range (gsz g), (YY g i x * YY g i x_1) • A x_1 = ∑ x_1 ∈ range (gsz g), wv g x_1 x • w g x_1
    simp only [w, smul_sum]; rw [sum_comm, sum_comm (s := range (gsz g)) (t := range (gsz g))]; refine sc fun m _ => ?_
    --> m : ℕ;  x✝ : m < gsz g
    --> ⊢ ∑ x_1 ∈ range n, (YY g m x * YY g m x_1) • A x_1 = ∑ x_1 ∈ range (gsz g), wv g x_1 x • yy g m x_1 • ξ g m
    simp only [mul_smul, ← smul_sum, smul_comm (wv _ _ _)]
    --> ⊢ YY g m x • ∑ x ∈ range n, YY g m x • A x = ∑ x_1 ∈ range (gsz g), yy g m x_1 • wv g x_1 x • ξ g m
    rw [YY, sum_smul]; /-> ⊢ ∑ i ∈ range (gsz g), (yy g m i * wv g i x) • ∑ x ∈ range n, YY g m x • A x = … -/ simp only [mul_smul, ξ]
  simp only [e]; rw [qv_conj]
  --> ⊢ (qv I (fun a b => ∑ i ∈ range (nM * nM + nK), wv a.fst a.snd i * ∑ j ∈ range (nM * nM + nK), wv b.fst b.snd j * u2 i j) fun i => w i.fst i.snd) ≤ qv (range n) (fun x y => CC y x) A
  refine (le_of_eq (qv_congr fun i hi j hj => ?_)).trans ((qv_le Z.2.1 (fun i => gof i.1 + i.2) (fun i h => (F i h).1) _).trans ?_)
  --> i : (_ : ℕ) × ℕ;  hi : i ∈ I;  j : (_ : ℕ) × ℕ;  hj : j ∈ I
  --> ⊢ ∑ i_1 ∈ range (nM * nM + nK), wv i.fst i.snd i_1 * ∑ j_1 ∈ range (nM * nM + nK), wv j.fst j.snd j_1 * u2 i_1 j_1 = ua (gof i.fst + i.snd) (gof j.fst + j.snd)
  · obtain ⟨-, a, b, c⟩ := F i hi
    --> a : ngr (gof i.fst + i.snd) = i.fst;  b : nps (gof i.fst + i.snd) = i.snd
    --> c : (∀ j < lW (gof i.fst + i.snd), iW (gof i.fst + i.snd) j < nM * nM + nK) ∧ ∀ z < nM * nM + nK, (∑ j ∈ range (lW (gof i.fst + i.snd)), if iW (gof i.fst + i.snd) j = z then 1 else 0) = 1 ∨ wv i.fst i.snd z = 0
    obtain ⟨-, a', b', c'⟩ := F j hj
    --> a' : ngr (gof j.fst + j.snd) = j.fst;  b' : nps (gof j.fst + j.snd) = j.snd
    --> c' : (∀ j_1 < lW (gof j.fst + j.snd), iW (gof j.fst + j.snd) j_1 < nM * nM + nK) ∧ ∀ z < nM * nM + nK, (∑ j_1 ∈ range (lW (gof j.fst + j.snd)), if iW (gof j.fst + j.snd) j_1 = z then 1 else 0) = 1 ∨ wv j.fst j.snd z = 0
    rw [ua, a, b, a', b']
    --> ⊢ … = ∑ i_1 ∈ range (lW (gof i.fst + i.snd)), wv i.fst i.snd (iW (gof i.fst + i.snd) i_1) * ∑ j_1 ∈ range (lW (gof j.fst + j.snd)), wv j.fst j.snd (iW (gof j.fst + j.snd) j_1) * u2 (iW (gof i.fst + i.snd) i_1) (iW (gof j.fst + j.snd) j_1)
    exact (Sp.eq' (w := wv i.1 i.2) c _ fun _ _ _ => Sp.eq (w := wv j.1 j.2) c' _).symm
  --> ⊢ (qv I (fun i j => if ngr (gof i.fst + i.snd) = ngr (gof j.fst + j.snd) then ub (gof i.fst + i.snd) (nps (gof j.fst + j.snd)) else 0) fun i => w i.fst i.snd) ≤ qv (range n) (fun x y => CC y x) A
  rw [qv_congr (N := fun i j => if i.1 = j.1 then ub (gof i.1+i.2) j.2 else 0) fun i hi j hj => by rw [(F i hi).2.1, (F j hj).2.1, (F j hj).2.2.1]]
  --> ⊢ (qv I (fun i j => if i.fst = j.fst then ub (gof i.fst + i.snd) j.snd else 0) fun i => w i.fst i.snd) ≤ qv (range n) (fun x y => CC y x) A
  trans ∑ g ∈ range nGr, qv (range (gsz g)) (fun a b => ub (gof g+a) b) (w g)
  --> ⊢ … ≤ ∑ g ∈ range nGr, qv (range (gsz g)) (fun a b => ub (gof g + a) b) (w g)
  · simp only [qv, I, sum_sigma]; /-> ⊢ ∑ x ∈ range nGr, ∑ x_1 ∈ range (gsz x), ∑ x_2 ∈ range nGr, ∑ x_3 ∈ range (gsz x_2), (if x = x_2 then ub (gof x + x_1) x_3 else 0) * inner ℝ (w x x_1) (w x_2 x_3) ≤ ∑ g ∈ range nGr, ∑ x ∈ range (gsz g), ∑ x_1 ∈ range (gsz g), ub (gof g + x) x_1 * inner ℝ (w g x) (w g x_1) -/ exact le_of_eq (sc fun g hg => by simp [hg])
  --> ⊢ ∑ g ∈ range nGr, qv (range (gsz g)) (fun a b => ub (gof g + a) b) (w g) ≤ qv (range n) (fun x y => CC y x) A
  trans ∑ g ∈ range nGr, qv (range (gsz g)) (fun a b => if a = b then 1 else 0) (ξ g)
  --> ⊢ … ≤ ∑ g ∈ range nGr, qv (range (gsz g)) (fun a b => if a = b then 1 else 0) (ξ g)
  · refine sum_le_sum fun g hg => ?_
    --> g : ℕ;  hg : g ∈ range nGr
    --> ⊢ qv (range (gsz g)) (fun a b => ub (gof g + a) b) (w g) ≤ qv (range (gsz g)) (fun a b => if a = b then 1 else 0) (ξ g)
    rw [mem_range] at hg; rw [qv_conj]
    --> hg : g < nGr
    --> ⊢ qv (range (gsz g)) (fun a b => ∑ i ∈ range (gsz g), yy g a i * ∑ j ∈ range (gsz g), yy g b j * ub (gof g + i) j) (ξ g) ≤ …
    refine (le_of_eq (qv_congr fun i hi j hj => ?_)).trans (qv_le (N := yuy g) (Z.2.2.1 g hg) (fun i => i) (fun _ => mem_range.1) _)
    --> i : ℕ;  hi : i ∈ range (gsz g);  j : ℕ;  hj : j ∈ range (gsz g)
    --> ⊢ ∑ i_1 ∈ range (gsz g), yy g i i_1 * ∑ j_1 ∈ range (gsz g), yy g j j_1 * ub (gof g + i_1) j_1 = yuy g i j
    rw [yuy, ytri (mem_range.1 hi)]; refine sc fun a ha => ?_
    --> a : ℕ;  ha : a < gsz g
    --> ⊢ yy g i a * ∑ j_1 ∈ range (gsz g), yy g j j_1 * ub (gof g + a) j_1 = yy g i a * uy (gof g + a) j
    rw [uy, (Z.1.2 g hg a ha).2.1, if_pos (mem_range.1 hj)]; /-> ⊢ … = yy g i a * ∑ b ∈ range (j + 1), ub (gof g + a) b * yy g j b -/ simp only [mul_comm (ub _ _), ytri (mem_range.1 hj)]
  --> ⊢ ∑ g ∈ range nGr, qv (range (gsz g)) (fun a b => if a = b then 1 else 0) (ξ g) ≤ qv (range n) (fun x y => CC y x) A
  simp only [ξ, qv_conj]; simp only [qv, CC, sum_mul]
  --> ⊢ ∑ x ∈ range nGr, ∑ x_1 ∈ range n, ∑ x_2 ∈ range n, ∑ i ∈ range (gsz x), (YY x i x_1 * ∑ j ∈ range (gsz x), YY x j x_2 * if i = j then 1 else 0) * inner ℝ (A x_1) (A x_2) ≤ ∑ x ∈ range n, ∑ j ∈ range n, ∑ x_1 ∈ range nGr, ∑ i ∈ range (gsz x_1), YY x_1 i x * YY x_1 i j * inner ℝ (A x) (A j)
  rw [← sum_comm_cycle]; /-> ⊢ ∑ x ∈ range n, ∑ y ∈ range n, ∑ z ∈ range nGr, ∑ i ∈ range (gsz z), (YY z i x * ∑ j ∈ range (gsz z), YY z j y * if i = j then 1 else 0) * inner ℝ (A x) (A y) ≤ … -/ exact le_of_eq (sc fun _ _ => sc fun _ _ => sc fun _ _ => sc fun m hm => by simp [hm])
end HB
end
end

-- Module Pqg
def Pqg.Facts : Prop :=
  (∀ «c» : ℕ, «c» < (3 : ℕ) → (∀ «g» : ℕ, «g» < Numerics.«nZg» → (∀ «x» : ℕ, «x» < ((Numerics.«nM» * Numerics.«nM») + (1 : ℕ)) → (((Numerics.«zblk» ((Numerics.«zo» «c» «g») + (Numerics.«zad» «c» «g» «x»))) = (Numerics.«zo» «c» «g»)) ∧ (((Numerics.«zsz» ((Numerics.«zo» «c» … (the rest restates the numerics in Lean)
section
noncomputable section
namespace HB
open QM Numerics Finset Real
open SpinOrbitals (δ)
abbrev SO := SpinOrbitals (fun p => p%2) (spinCount 6 3)
variable (m : SO)
def GA (p r : ℕ) : ℝ := ∑ s ∈ range 2, m.γ (p*2+s) (r*2+s)
def DD (p q r u : ℕ) : ℝ := ∑ s ∈ range 2, ∑ t ∈ range 2, m.Γ (p*2+s) (q*2+t) (r*2+s) (u*2+t)
theorem GA_c (p r) : GA m p r = GA m r p := sc fun _ _ => m.γ_comm _ _
theorem DD_c (p q r s) : DD m p q r s = DD m r s p q := sc fun _ _ => sc fun _ _ => m.Γ_comm ..
theorem DD_s (p q r s) : DD m p q r s = DD m q p s r := by
  rw [DD, sum_comm]; /-> ⊢ ∑ y ∈ range 2, ∑ x ∈ range 2, SpinOrbitals.Γ m (p * 2 + x) (q * 2 + y) (r * 2 + x) (s * 2 + y) = DD m q p s r -/ exact sc fun _ _ => sc fun _ _ => by rw [m.Γ_swap_left, m.Γ_swap_right, neg_neg]
theorem s2 (f : ℕ → ℝ) : ∑ s ∈ range 2, f s = f 0 + f 1 := by simp [sum_range_succ]
theorem dl (p q) : δ (p*2+0) (q*2+0) = δ p q ∧ δ (p*2+1) (q*2+1) = δ p q ∧ δ (p*2+0) (q*2+1) = 0 ∧ δ (p*2+1) (q*2+0) = 0 := by
  unfold δ; /-> ⊢ ((if p * 2 + 0 = q * 2 + 0 then 1 else 0) = if p = q then 1 else 0) ∧ ((if p * 2 + 1 = q * 2 + 1 then 1 else 0) = if p = q then 1 else 0) ∧ (if p * 2 + 0 = q * 2 + 1 then 1 else 0) = 0 ∧ (if p * 2 + 1 = q * 2 + 0 then 1 else 0) = 0 -/ grind
def eo (s t p q : ℕ) : Fock := m.c (q*2+t) (m.a (p*2+s) m.Ψ)
theorem G0 (p q r s) : inner ℝ (eo m 0 0 p q + eo m 1 1 p q) (eo m 0 0 r s + eo m 1 1 r s) = δ q s * GA m p r + DD m p s q r := by
  simp only [inner_add_left, inner_add_right, eo, m.G, dl, GA, DD, s2, m.Γ_swap_right _ _ (r*2+_) (q*2+_)]; ring
theorem G1 (p q r s) : inner ℝ (eo m 0 0 p q - eo m 1 1 p q) (eo m 0 0 r s - eo m 1 1 r s) / 2 + inner ℝ (eo m 0 1 p q) (eo m 0 1 r s)
    + inner ℝ (eo m 1 0 p q) (eo m 1 0 r s) = 1.5 * δ q s * GA m p r - DD m p s r q - DD m p s q r / 2 := by
  simp only [inner_sub_left, inner_sub_right, eo, m.G, dl, GA, DD, s2, m.Γ_swap_right _ _ (r*2+_) (q*2+_)]; ring
theorem Q0 (p q r s) : ∑ a ∈ range 2, ∑ b ∈ range 2, inner ℝ (m.c (p*2+a) (m.c (q*2+b) m.Ψ)) (m.c (r*2+a) (m.c (s*2+b) m.Ψ)) =
    4 * δ p r * δ q s - 2 * δ p s * δ q r - 2 * δ p r * GA m q s - 2 * δ q s * GA m p r + δ p s * GA m q r + δ q r * GA m p s + DD m p q r s := by
  rw [DD_c, GA_c m q, GA_c m q, GA_c m p, GA_c m p]; simp only [m.Q, dl, GA, DD, s2]; ring
theorem outs (v : ℕ → Fock) (k : ℝ) (h : ∀ j, m.total 0 (v j) + m.total 1 (v j) = k • v j) {Z} (hZ : psd nM Z) :
    0 ≤ S2 fun i j => Z i j * (k * inner ℝ (v i) (v j) - ∑ q ∈ range nM, ∑ t ∈ range 2, inner ℝ (m.a (q*2+t) (v i)) (m.a (q*2+t) (v j))) := by
  have P := fun t (ht : t < 2) => m.psd_outside t (I := (range nM).image fun q => q*2+t) (by simp; omega) nM v
  --> P : ∀ t < 2, psd nM fun i j => inner ℝ (v i) ((m.total t) (v j)) - ∑ r ∈ image (fun q => q * 2 + t) (range nM), inner ℝ ((m.a r) (v i)) ((m.a r) (v j))
  refine psd_trace hZ (psd_congr (psd_add (P 0 (by omega)) (P 1 (by omega))) fun i _ j _ => ?_) (fun i _ j _ => by simp only [real_inner_comm])
  --> i : ℕ;  x✝¹ : i < nM;  j : ℕ;  x✝ : j < nM
  --> ⊢ inner ℝ (v i) ((m.total 0) (v j)) - ∑ r ∈ image (fun q => q * 2 + 0) (range nM), inner ℝ ((m.a r) (v i)) ((m.a r) (v j)) + (inner ℝ (v i) ((m.total 1) (v j)) - ∑ r ∈ image (fun q => q * 2 + 1) (range nM), inner ℝ ((m.a r) (v i)) ((m.a r) (v j))) = k * inner ℝ (v i) (v j) - …
  rw [← real_inner_smul_right, ← h, inner_add_right, sum_image (by intro a _ b _; simp), sum_image (by intro a _ b _; /-> a : ℕ;  a✝¹ : a ∈ ↑(range nM);  b : ℕ;  a✝ : b ∈ ↑(range nM)  ⊢ (fun q => q * 2 + 1) a = (fun q => q * 2 + 1) b → a = b -/ simp)]
  --> ⊢ inner ℝ (v i) ((m.total 0) (v j)) - ∑ x ∈ range nM, inner ℝ ((m.a (x * 2 + 0)) (v i)) ((m.a (x * 2 + 0)) (v j)) + (inner ℝ (v i) ((m.total 1) (v j)) - ∑ x ∈ range nM, inner ℝ ((m.a (x * 2 + 1)) (v i)) ((m.a (x * 2 + 1)) (v j))) = inner ℝ (v i) ((m.total 0) (v j)) + inner ℝ (v i) ((m.total 1) (v j)) - …
  simp only [s2, sum_add_distrib]; /-> ⊢ … = … - (∑ x ∈ range nM, inner ℝ ((m.a (x * 2 + 0)) (v i)) ((m.a (x * 2 + 0)) (v j)) + ∑ x ∈ range nM, inner ℝ ((m.a (x * 2 + 1)) (v i)) ((m.a (x * 2 + 1)) (v j))) -/ ring
theorem S2add (f g) : S2 f + S2 g = S2 fun a b => f a b + g a b := by simp only [S2, sum_add_distrib]
theorem condC {Z} (hZ : psd nM Z) : 0 ≤ S2 fun i j => Z i j * (5 * GA m i j - ∑ q ∈ range nM, DD m i q j q) := by
  have P := fun s (hs : s < 2) => outs m (fun p => m.a (p*2+s) m.Ψ) 5 (fun j => by
    --> s : ℕ;  hs : s < 2;  j : ℕ
    --> ⊢ (m.total 0) ((m.a (j * 2 + s)) m.Ψ) + (m.total 1) ((m.a (j * 2 + s)) m.Ψ) = 5 • (m.a (j * 2 + s)) m.Ψ
    interval_cases s <;> simp [m.total_a, m.total_Ψ, spinCount, δ] <;> module) hZ
  --> P : ∀ s < 2, 0 ≤ S2 fun i j => Z i j * (5 * inner ℝ ((m.a (i * 2 + s)) m.Ψ) ((m.a (j * 2 + s)) m.Ψ) - ∑ q ∈ range nM, ∑ t ∈ range 2, inner ℝ ((m.a (q * 2 + t)) ((m.a (i * 2 + s)) m.Ψ)) ((m.a (q * 2 + t)) ((m.a (j * 2 + s)) m.Ψ)))
  refine (add_nonneg (P 0 (by omega)) (P 1 (by omega))).trans_eq ((S2add _ _).trans (S2c fun i _ j _ => ?_))
  --> i : ℕ;  x✝¹ : i < nM;  j : ℕ;  x✝ : j < nM
  --> ⊢ Z i j * (5 * inner ℝ ((m.a (i * 2 + 0)) m.Ψ) ((m.a (j * 2 + 0)) m.Ψ) - ∑ q ∈ range nM, ∑ t ∈ range 2, inner ℝ ((m.a (q * 2 + t)) ((m.a (i * 2 + 0)) m.Ψ)) ((m.a (q * 2 + t)) ((m.a (j * 2 + 0)) m.Ψ))) + Z i j * (5 * inner ℝ ((m.a (i * 2 + 1)) m.Ψ) ((m.a (j * 2 + 1)) m.Ψ) - ∑ q ∈ range nM, ∑ t ∈ range 2, inner ℝ ((m.a (q * 2 + t)) ((m.a (i * 2 + 1)) m.Ψ)) ((m.a (q * 2 + t)) ((m.a (j * 2 + 1)) m.Ψ))) = …
  simp only [GA, DD, s2, SpinOrbitals.γ, SpinOrbitals.Γ, sum_add_distrib]; ring
theorem acac (q p r) : inner ℝ (m.a q (m.c p m.Ψ)) (m.a q (m.c r m.Ψ)) =
    δ q p * (δ q r - m.γ r q) - δ q r * m.γ p q + δ p r * m.γ q q - m.Γ q r q p := by
  rw [m.ac, m.ac]
  --> ⊢ inner ℝ (δ q p • m.Ψ - (m.c p) ((m.a q) m.Ψ)) (δ q r • m.Ψ - (m.c r) ((m.a q) m.Ψ)) = …
  simp only [inner_sub_left, inner_sub_right, real_inner_smul_left, real_inner_smul_right, m.G, m.normal]
  --> ⊢ δ q r * (δ q p * 1) - δ q r * inner ℝ ((m.c p) ((m.a q) m.Ψ)) m.Ψ - (δ q p * inner ℝ m.Ψ ((m.c r) ((m.a q) m.Ψ)) - (δ p r * SpinOrbitals.γ m q q - SpinOrbitals.Γ m q r q p)) = …
  rw [real_inner_comm (m.c _ _), m.adjoint, m.adjoint, m.γ_comm r, m.γ_comm p]; unfold SpinOrbitals.γ; /-> ⊢ δ q r * (δ q p * 1) - δ q r * inner ℝ ((m.a q) m.Ψ) ((m.a p) m.Ψ) - (δ q p * inner ℝ ((m.a q) m.Ψ) ((m.a r) m.Ψ) - (δ p r * inner ℝ ((m.a q) m.Ψ) ((m.a q) m.Ψ) - SpinOrbitals.Γ m q r q p)) = δ q p * (δ q r - inner ℝ ((m.a q) m.Ψ) ((m.a r) m.Ψ)) - δ q r * inner ℝ ((m.a q) m.Ψ) ((m.a p) m.Ψ) + δ p r * inner ℝ ((m.a q) m.Ψ) ((m.a q) m.Ψ) - SpinOrbitals.Γ m q r q p -/ ring
theorem sd {i} (h : i < nM) (f : ℕ → ℝ) : ∑ q ∈ range nM, δ q i * f q = f i := by simp [δ, h]
theorem cc1 (p r) : inner ℝ (m.c p m.Ψ) (m.c r m.Ψ) = δ p r - m.γ p r := by
  rw [m.inner_c, m.normal, m.γ_comm, mul_one]; /-> ⊢ δ p r - inner ℝ ((m.a r) m.Ψ) ((m.a p) m.Ψ) = δ p r - SpinOrbitals.γ m r p -/ rfl
theorem condO {Z} (hZ : psd nM Z) : 0 ≤ S2 fun i j => Z i j * (δ i j * (12 - 2 * ∑ q ∈ range nM, GA m q q) - 5 * GA m i j + ∑ q ∈ range nM, DD m i q j q) := by
  have P := fun s (hs : s < 2) => outs m (fun p => m.c (p*2+s) m.Ψ) 7 (fun j => by
    --> s : ℕ;  hs : s < 2;  j : ℕ
    --> ⊢ (m.total 0) ((m.c (j * 2 + s)) m.Ψ) + (m.total 1) ((m.c (j * 2 + s)) m.Ψ) = 7 • (m.c (j * 2 + s)) m.Ψ
    interval_cases s <;> simp [m.total_c, m.total_Ψ, spinCount, δ] <;> module) hZ
  --> P : ∀ s < 2, 0 ≤ S2 fun i j => Z i j * (7 * inner ℝ ((m.c (i * 2 + s)) m.Ψ) ((m.c (j * 2 + s)) m.Ψ) - ∑ q ∈ range nM, ∑ t ∈ range 2, inner ℝ ((m.a (q * 2 + t)) ((m.c (i * 2 + s)) m.Ψ)) ((m.a (q * 2 + t)) ((m.c (j * 2 + s)) m.Ψ)))
  refine (add_nonneg (P 0 (by omega)) (P 1 (by omega))).trans_eq ((S2add _ _).trans (S2c fun i hi j hj => ?_))
  --> i : ℕ;  hi : i < nM;  j : ℕ;  hj : j < nM
  --> ⊢ Z i j * (7 * inner ℝ ((m.c (i * 2 + 0)) m.Ψ) ((m.c (j * 2 + 0)) m.Ψ) - ∑ q ∈ range nM, ∑ t ∈ range 2, inner ℝ ((m.a (q * 2 + t)) ((m.c (i * 2 + 0)) m.Ψ)) ((m.a (q * 2 + t)) ((m.c (j * 2 + 0)) m.Ψ))) + Z i j * (7 * inner ℝ ((m.c (i * 2 + 1)) m.Ψ) ((m.c (j * 2 + 1)) m.Ψ) - ∑ q ∈ range nM, ∑ t ∈ range 2, inner ℝ ((m.a (q * 2 + t)) ((m.c (i * 2 + 1)) m.Ψ)) ((m.a (q * 2 + t)) ((m.c (j * 2 + 1)) m.Ψ))) = …
  simp only [fun q => (DD_c m i q j q).trans (DD_s ..)]
  --> ⊢ … = Z i j * (… + ∑ x ∈ range nM, DD m x j x i)
  simp only [GA, DD, s2, acac, cc1, dl, zero_mul, sum_const_zero, sum_add_distrib, sum_sub_distrib, sd hi, sd hj, ← mul_sum, m.γ_comm (j*2+_) (i*2+_)]; ring
theorem condH {Z} (hZ : psd nM Z) : 0 ≤ S2 fun i j => Z i j * (2 * δ i j - GA m i j) := by
  have P := fun s => Fock.sum_inner_nonneg hZ fun p => m.c (p*2+s) m.Ψ
  --> P : ∀ (s : ℕ), 0 ≤ ∑ i ∈ range nM, ∑ j ∈ range nM, Z i j * inner ℝ ((m.c (i * 2 + s)) m.Ψ) ((m.c (j * 2 + s)) m.Ψ)
  refine (add_nonneg (P 0) (P 1)).trans_eq ((S2add _ _).trans (S2c fun i hi j hj => ?_))
  --> i : ℕ;  hi : i < nM;  j : ℕ;  hj : j < nM
  --> ⊢ Z i j * inner ℝ ((m.c (i * 2 + 0)) m.Ψ) ((m.c (j * 2 + 0)) m.Ψ) + Z i j * inner ℝ ((m.c (i * 2 + 1)) m.Ψ) ((m.c (j * 2 + 1)) m.Ψ) = Z i j * (2 * δ i j - GA m i j)
  simp only [cc1, dl, GA, s2]; /-> ⊢ Z i j * (δ i j - SpinOrbitals.γ m (i * 2 + 0) (j * 2 + 0)) + Z i j * (δ i j - SpinOrbitals.γ m (i * 2 + 1) (j * 2 + 1)) = Z i j * (2 * δ i j - (SpinOrbitals.γ m (i * 2 + 0) (j * 2 + 0) + SpinOrbitals.γ m (i * 2 + 1) (j * 2 + 1))) -/ ring
theorem integ (n) : ∀ (u : Fock) (k : ℤ), 0 ≤ (k:ℝ)*(k+1) * inner ℝ u u - 2*k * ∑ p ∈ range n, inner ℝ (m.a p u) (m.a p u)
    + ∑ p ∈ range n, ∑ q ∈ range n, inner ℝ (m.a q (m.a p u)) (m.a q (m.a p u)) := by
  induction n with
  | zero =>
    --> ⊢ ∀ (u : Fock) (k : ℤ), 0 ≤ ↑k * (↑k + 1) * inner ℝ u u - 2 * ↑k * ∑ p ∈ range 0, inner ℝ ((m.a p) u) ((m.a p) u) + ∑ p ∈ range 0, ∑ q ∈ range 0, …
    intro u k
    --> u : Fock;  k : ℤ
    have : (0:ℝ) ≤ k*(k+1) := by norm_cast; /-> ⊢ 0 ≤ k * (k + 1) -/ rcases le_or_gt 0 k with h | h <;> nlinarith
    simpa only [range_zero, sum_empty, mul_zero, sub_zero, add_zero] using mul_nonneg this (real_inner_self_nonneg (x := u))
  | succ n ih =>
    --> ih : ∀ (u : Fock) (k : ℤ), 0 ≤ ↑k * (↑k + 1) * inner ℝ u u - 2 * ↑k * ∑ p ∈ range n, inner ℝ ((m.a p) u) ((m.a p) u) + ∑ p ∈ range n, ∑ q ∈ range n, inner ℝ ((m.a q) ((m.a p) u)) ((m.a q) ((m.a p) u))
    --> ⊢ ∀ (u : Fock) (k : ℤ), 0 ≤ ↑k * (↑k + 1) * inner ℝ u u - 2 * ↑k * ∑ p ∈ range (n + 1), inner ℝ ((m.a p) u) ((m.a p) u) + ∑ p ∈ range (n + 1), ∑ q ∈ range (n + 1), …
    intro u k
    --> u : Fock;  k : ℤ
    have a := ih (m.a n u) (k-1)
    --> a : 0 ≤ ↑(k - 1) * (↑(k - 1) + 1) * inner ℝ ((m.a n) u) ((m.a n) u) - 2 * ↑(k - 1) * ∑ p ∈ range n, inner ℝ ((m.a p) ((m.a n) u)) ((m.a p) ((m.a n) u)) + ∑ p ∈ range n, ∑ q ∈ range n, inner ℝ ((m.a q) ((m.a p) ((m.a n) u))) ((m.a q) ((m.a p) ((m.a n) u)))
    have b := ih (m.c n u) k
    --> b : 0 ≤ ↑k * (↑k + 1) * inner ℝ ((m.c n) u) ((m.c n) u) - 2 * ↑k * ∑ p ∈ range n, inner ℝ ((m.a p) ((m.c n) u)) ((m.a p) ((m.c n) u)) + ∑ p ∈ range n, ∑ q ∈ range n, inner ℝ ((m.a q) ((m.a p) ((m.c n) u))) ((m.a q) ((m.a p) ((m.c n) u)))
    have e : ∀ p ∈ range n, ∀ u, m.a p (m.c n u) = -m.c n (m.a p u) := fun p h u => by
      --> a : 0 ≤ ↑(k - 1) * (↑(k - 1) + 1) * inner ℝ ((m.a n) u✝) ((m.a n) u✝) - 2 * ↑(k - 1) * ∑ p ∈ range n, inner ℝ ((m.a p) ((m.a n) u✝)) ((m.a p) ((m.a n) u✝)) + ∑ p ∈ range n, ∑ q ∈ range n, inner ℝ ((m.a q) ((m.a p) ((m.a n) u✝))) ((m.a q) ((m.a p) ((m.a n) u✝)))
      --> b : 0 ≤ ↑k * (↑k + 1) * inner ℝ ((m.c n) u✝) ((m.c n) u✝) - 2 * ↑k * ∑ p ∈ range n, inner ℝ ((m.a p) ((m.c n) u✝)) ((m.a p) ((m.c n) u✝)) + ∑ p ∈ range n, ∑ q ∈ range n, inner ℝ ((m.a q) ((m.a p) ((m.c n) u✝))) ((m.a q) ((m.a p) ((m.c n) u✝)))
      --> p : ℕ;  h : p ∈ range n  ⊢ (m.a p) ((m.c n) u) = -(m.c n) ((m.a p) u)
      rw [m.ac]; /-> ⊢ δ p n • u - (m.c n) ((m.a p) u) = -(m.c n) ((m.a p) u) -/ simp [δ, (mem_range.1 h).ne]
    have f : ∀ p u, m.a n (m.a p u) = -m.a p (m.a n u) := m.aa n
    have z : inner ℝ (m.a n (m.a n u)) (m.a n (m.a n u)) = 0 := by
      have := congrArg (inner ℝ (m.a n (m.a n u))) (f n u); rw [inner_neg_right] at this; /-> this : inner ℝ ((m.a n) ((m.a n) u)) ((m.a n) ((m.a n) u)) = -inner ℝ ((m.a n) ((m.a n) u)) ((m.a n) ((m.a n) u)) -/ linarith
    simp +contextual only [e, map_neg, inner_neg_neg, m.inner_c, δ, if_true, one_mul, f, sum_sub_distrib] at b
    --> b : 0 ≤ ↑k * (↑k + 1) * (inner ℝ u u - inner ℝ ((m.a n) u) ((m.a n) u)) - 2 * ↑k * (∑ x ∈ range n, inner ℝ ((m.a x) u) ((m.a x) u) - ∑ x ∈ range n, inner ℝ ((m.a x) ((m.a n) u)) ((m.a x) ((m.a n) u))) + (∑ x ∈ range n, ∑ x_1 ∈ range n, inner ℝ ((m.a x_1) ((m.a x) u)) ((m.a x_1) ((m.a x) u)) - ∑ x ∈ range n, ∑ x_1 ∈ range n, inner ℝ ((m.a x_1) ((m.a x) ((m.a n) u))) ((m.a x_1) ((m.a x) ((m.a n) u))))
    simp only [sum_range_succ, sum_add_distrib, z]; simp only [f, inner_neg_neg]
    --> ⊢ 0 ≤ ↑k * (↑k + 1) * inner ℝ u u - 2 * ↑k * (∑ p ∈ range n, inner ℝ ((m.a p) u) ((m.a p) u) + inner ℝ ((m.a n) u) ((m.a n) u)) + (∑ x ∈ range n, ∑ q ∈ range n, inner ℝ ((m.a q) ((m.a x) u)) ((m.a q) ((m.a x) u)) + ∑ q ∈ range n, inner ℝ ((m.a q) ((m.a n) u)) ((m.a q) ((m.a n) u)) + (∑ q ∈ range n, inner ℝ ((m.a q) ((m.a n) u)) ((m.a q) ((m.a n) u)) + 0))
    push_cast at a; /-> a : 0 ≤ (↑k - 1) * (↑k - 1 + 1) * inner ℝ ((m.a n) u) ((m.a n) u) - 2 * (↑k - 1) * … + … -/ linarith
theorem condI : 0 ≤ 30 - 10 * ∑ q ∈ range nM, GA m q q + S2 fun p q => DD m p q p q := by
  refine (integ m (nM*2) m.Ψ 5).trans_eq ?_
  --> ⊢ ↑5 * (↑5 + 1) * inner ℝ m.Ψ m.Ψ - 2 * ↑5 * ∑ p ∈ range (nM * 2), inner ℝ ((m.a p) m.Ψ) ((m.a p) m.Ψ) + ∑ p ∈ range (nM * 2), ∑ q ∈ range (nM * 2), inner ℝ ((m.a q) ((m.a p) m.Ψ)) ((m.a q) ((m.a p) m.Ψ)) = …
  simp only [flat, m.normal, S2, GA, DD, s2, SpinOrbitals.γ, SpinOrbitals.Γ, sum_add_distrib]; push_cast; ring
theorem zz_psd (P : Pqg.Facts) {c} (h : c < 3) {n} (hn : n ≤ nM*nM+1) : psd n (zz c) := by
  refine psd_congr (psd_sum (s := range nZg) fun g _ => psd_gram n (range (zrk (zo c g))) fun x k => zw c g x * ltb (zo c g + zad c g x) k) fun x hx y hy => ?_
  --> x : ℕ;  hx : x < n;  y : ℕ;  hy : y < n
  --> ⊢ ∑ a ∈ range nZg, ∑ a_1 ∈ range (zrk (zo c a)), zw c a x * ltb (zo c a + zad c a x) a_1 * (zw c a y * ltb (zo c a + zad c a y) a_1) = zz c x y
  have : zz c x y = zy c x y := by
    refine ite_eq_left_iff.2 fun e => (sum_eq_zero fun g hg => if_pos ?_).symm
    --> e : ¬xp x = xp y;  g : ℕ;  hg : g ∈ range nZg  ⊢ zw c g x = 0 ∨ zw c g y = 0
    have a := P.2.2.1 c h g (mem_range.1 hg) x (by omega)
    --> a : zw c g x = 0 ∨ xp x = zgp c g
    have b := P.2.2.1 c h g (mem_range.1 hg) y (by omega)
    --> b : zw c g y = 0 ∨ xp y = zgp c g
    grind
  rw [this]; refine sc fun g hg => ?_
  --> g : ℕ;  hg : g < nZg
  --> ⊢ ∑ a ∈ range (zrk (zo c g)), zw c g x * ltb (zo c g + zad c g x) a * (zw c g y * ltb (zo c g + zad c g y) a) = if zw c g x = 0 ∨ zw c g y = 0 then 0 else zw c g x * zw c g y * zt (zo c g + zad c g x) (zad c g y)
  obtain ⟨a, b, -⟩ := P.1 c h g hg x (by omega)
  --> a : zblk (zo c g + zad c g x) = zo c g;  b : zsz (zo c g + zad c g x) = zsz (zo c g)
  rw [mz, zt, a, b, if_pos (P.1 c h g hg y (by omega)).2.2, mul_sum]; /-> ⊢ … = ∑ i ∈ range (zrk (zo c g)), zw c g x * zw c g y * (ltb (zo c g + zad c g x) i * ltb (zo c g + zad c g y) i) -/ exact sc fun _ _ => by ring
theorem S4add (f g) : S4 f + S4 g = S4 fun a b c d => f a b c d + g a b c d := by simp only [S4, S2add]
theorem S4mul (k : ℝ) (f) : k * S4 f = S4 fun a b c d => k * f a b c d := by simp only [S4, S2, mul_sum]
theorem S4e {f g} (h : ∀ a b c d, f a b c d = g a b c d) : S4 f = S4 g := S2c fun _ _ _ _ => S2c fun _ _ _ _ => h _ _ _ _
theorem S4d (f : ℕ → ℕ → ℕ → ℕ → ℝ) : S4 (fun a b c d => δ b d * f a b c d) = S2 fun a c => ∑ q ∈ range nM, f a q c q := by
  rw [S4m]; /-> ⊢ (S4 fun a b c d => δ c d * f a c b d) = S2 fun a c => ∑ q ∈ range nM, f a q c q -/ exact S2c fun _ _ _ _ => sc fun q h => by simp [δ, h]
theorem S2d (f : ℕ → ℕ → ℝ) : S2 (fun a b => δ a b * f a b) = ∑ q ∈ range nM, f q q := sc fun q h => by simp [δ, h]
theorem pqg (P : Pqg.Facts) : 0 ≤ cz0 + S2 (fun a c => gz a c * GA m a c) + S4 fun a b c d => dz a b c d * DD m a b c d := by
  have N : ∀ k < 3, ∀ v : ℕ → ℕ → Fock, 0 ≤ S4 fun a b c d => z4 k a b c d * inner ℝ (v a b) (v c d) := fun k h v =>
    (Fock.sum_inner_nonneg (zz_psd P h (Nat.le_succ _)) _).trans_eq (qv_flat _ v)
  have g0 : 0 ≤ zz 0 (nM*nM) (nM*nM) + S2 (fun a c => (zz 0 (nM*nM) (a*nM+c) + zz 0 (a*nM+c) (nM*nM)) * GA m a c)
      + (S4 (fun a b c d => δ b d * (z4 0 a b c d * GA m a c)) + S4 fun a b c d => z4 0 a b c d * DD m a d b c) := by
    let v := fun p q => eo m 0 0 p q + eo m 1 1 p q
    have e : ∀ p q, inner ℝ (v p q) m.Ψ = GA m p q := fun p q => by
      --> p q : ℕ  ⊢ inner ℝ (v p q) m.Ψ = GA m p q
      simp only [v, eo, inner_add_left, m.adjoint, GA, s2, SpinOrbitals.γ]
    have := Fock.sum_inner_nonneg (zz_psd P (c := 0) (by omega) le_rfl) fun x => if x ∈ range (nM*nM) then v (x/nM) (x%nM) else m.Ψ
    --> this : 0 ≤ ∑ i ∈ range (nM * nM + 1), ∑ j ∈ range (nM * nM + 1), zz 0 i j * inner ℝ (if i ∈ range (nM * nM) then v (i / nM) (i % nM) else m.Ψ) (if j ∈ range (nM * nM) then v (j / nM) (j % nM) else m.Ψ)
    simp +contextual only [sum_range_succ, sum_add_distrib, if_true, notMem_range_self, if_false, m.normal, e, real_inner_comm (v _ _) m.Ψ] at this
    --> this : 0 ≤ ∑ x ∈ range (nM * nM), ∑ x_1 ∈ range (nM * nM), zz 0 x x_1 * inner ℝ (v (x / nM) (x % nM)) (v (x_1 / nM) (x_1 % nM)) + ∑ x ∈ range (nM * nM), zz 0 (nM * nM) x * GA m (x / nM) (x % nM) + (∑ x ∈ range (nM * nM), zz 0 x (nM * nM) * GA m (x / nM) (x % nM) + zz 0 (nM * nM) (nM * nM) * 1)
    have q : qv (range (nM*nM)) (zz 0) (fun x => v (x/nM) (x%nM)) = S4 (fun a b c d => δ b d * (z4 0 a b c d * GA m a c)) + S4 fun a b c d => z4 0 a b c d * DD m a d b c := by
      rw [qv_flat, S4add]; /-> ⊢ (S4 fun a b c d => zz 0 (a * nM + b) (c * nM + d) * inner ℝ (v a b) (v c d)) = S4 fun a b c d => δ b d * (z4 0 a b c d * GA m a c) + z4 0 a b c d * DD m a d b c -/ exact S4e fun _ _ _ _ => by rw [G0, z4]; /-> x✝³ x✝² x✝¹ x✝ : ℕ  ⊢ zz 0 (x✝³ * nM + x✝²) (x✝¹ * nM + x✝) * (δ x✝² x✝ * GA m x✝³ x✝¹ + DD m x✝³ x✝ x✝² x✝¹) = δ x✝² x✝ * (zz 0 (x✝³ * nM + x✝²) (x✝¹ * nM + x✝) * GA m x✝³ x✝¹) + zz 0 (x✝³ * nM + x✝²) (x✝¹ * nM + x✝) * DD m x✝³ x✝ x✝² x✝¹ -/ ring
    rw [← q, qv, S2, ← sum_range_div_mod]; simp only [Nat.div_add_mod', add_mul, sum_add_distrib]; /-> ⊢ 0 ≤ zz 0 (nM * nM) (nM * nM) + (∑ x ∈ range (nM * nM), zz 0 (nM * nM) x * GA m (x / nM) (x % nM) + ∑ x ∈ range (nM * nM), zz 0 x (nM * nM) * GA m (x / nM) (x % nM)) + ∑ i ∈ range (nM * nM), ∑ j ∈ range (nM * nM), zz 0 i j * inner ℝ (v (i / nM) (i % nM)) (v (j / nM) (j % nM)) -/ linarith
  have g1 : 0 ≤ S4 (fun a b c d => δ b d * (1.5 * z4 1 a b c d * GA m a c)) + S4 (fun a b c d => -z4 1 a b c d * DD m a d c b) + S4 fun a b c d => -z4 1 a b c d / 2 * DD m a d b c := by
    have n := N 1 (by omega)
    --> n : ∀ (v : ℕ → ℕ → Fock), 0 ≤ S4 fun a b c d => z4 1 a b c d * inner ℝ (v a b) (v c d)
    refine (add_nonneg (add_nonneg (mul_nonneg one_half_pos.le (n fun p q => eo m 0 0 p q - eo m 1 1 p q)) (n (eo m 0 1))) (n (eo m 1 0))).trans_eq ?_
    --> ⊢ (((1 / 2 * S4 fun a b c d => z4 1 a b c d * inner ℝ (eo m 0 0 a b - eo m 1 1 a b) (eo m 0 0 c d - eo m 1 1 c d)) + S4 fun a b c d => z4 1 a b c d * inner ℝ (eo m 0 1 a b) (eo m 0 1 c d)) + S4 fun a b c d => z4 1 a b c d * inner ℝ (eo m 1 0 a b) (eo m 1 0 c d)) = …
    simp only [S4mul, S4add]; /-> ⊢ (S4 fun a b c d => 1 / 2 * (z4 1 a b c d * …) + … + …) = S4 fun a b c d => … + -z4 1 a b c d * DD m a d c b + -z4 1 a b c d / 2 * DD m a d b c -/ exact S4e fun a b c d => by linear_combination z4 1 a b c d * G1 m a b c d
  have q : 0 ≤ S4 (fun a b c d => δ b d * (z4 2 a b c d * (4 * δ a c - 2 * GA m a c))) + S4 (fun a b c d => δ b c * (z4 2 a b c d * (GA m a d - 2 * δ a d)))
      + S4 (fun a b c d => δ a c * (-2 * z4 2 a b c d * GA m b d)) + S4 (fun a b c d => δ a d * (z4 2 a b c d * GA m b c)) + S4 fun a b c d => z4 2 a b c d * DD m a b c d := by
    refine (sum_nonneg (s := range 2) fun a _ => sum_nonneg (s := range 2) fun b _ => N 2 (by omega) fun p q => m.c (p*2+a) (m.c (q*2+b) m.Ψ)).trans_eq ?_
    --> ⊢ (∑ i ∈ range 2, ∑ i_1 ∈ range 2, S4 fun a b c d => z4 2 a b c d * inner ℝ ((m.c (a * 2 + i)) ((m.c (b * 2 + i_1)) m.Ψ)) ((m.c (c * 2 + i)) ((m.c (d * 2 + i_1)) m.Ψ))) = …
    simp only [s2, S4add]; exact S4e fun a b c d => by
      --> a b c d : ℕ  ⊢ (long)
      have := Q0 m a b c d; simp only [s2] at this; linear_combination z4 2 a b c d * this
  rw [S4d, S4l, S4m] at g0
  --> g0 : 0 ≤ … + ((S2 fun a c => ∑ q ∈ range nM, z4 0 a q c q * GA m a c) + S4 fun a b c d => z4 0 a c d b * DD m a b c d)
  rw [S4d, S4l, S4m, S4l, add_right_comm, S4l, S4m] at g1
  --> g1 : 0 ≤ ((S2 fun a c => ∑ q ∈ range nM, 1.5 * z4 1 a q c q * GA m a c) + S4 fun a b c d => -z4 1 a c d b / 2 * DD m a b c d) + S4 fun a b c d => -z4 1 a d c b * DD m a b c d
  rw [S4d, S4l, S4d, S4s, S4d, S4s, S4l, S4d] at q
  --> q : 0 ≤ ((((S2 fun a c => ∑ q ∈ range nM, z4 2 a q c q * (4 * δ a c - 2 * GA m a c)) + S2 fun a c => ∑ q ∈ range nM, z4 2 a q q c * (GA m a c - 2 * δ a c)) + S2 fun a c => ∑ q ∈ range nM, -2 * z4 2 q a q c * GA m a c) + S2 fun a c => ∑ q ∈ range nM, z4 2 q a c q * GA m a c) + …
  have c := condC m P.2.1.2.1
  --> c : 0 ≤ S2 fun i j => zC i j * (5 * GA m i j - ∑ q ∈ range nM, DD m i q j q)
  have h := condH m P.2.1.2.2.1
  --> h : 0 ≤ S2 fun i j => zH i j * (2 * δ i j - GA m i j)
  have o := condO m P.2.1.2.2.2
  --> o : 0 ≤ S2 fun i j => zO i j * (δ i j * (12 - 2 * ∑ q ∈ range nM, GA m q q) - 5 * GA m i j + ∑ q ∈ range nM, DD m i q j q)
  have i := mul_nonneg P.2.1.1 (condI m)
  --> i : 0 ≤ zI * (30 - 10 * ∑ q ∈ range nM, GA m q q + S2 fun p q => DD m p q p q)
  have e4 : S4 (fun a b c d => dz a b c d * DD m a b c d) = S4 (fun a b c d => z4 0 a c d b * DD m a b c d) + S4 (fun a b c d => -z4 1 a d c b * DD m a b c d)
      + S4 (fun a b c d => -z4 1 a c d b / 2 * DD m a b c d) + S4 (fun a b c d => z4 2 a b c d * DD m a b c d)
      + S4 (fun a b c d => δ b d * ((zO a c - zC a c + δ a c * zI) * DD m a b c d)) := by
    simp only [S4add]; /-> ⊢ … = S4 fun a b c d => z4 0 a c d b * DD m a b c d + -z4 1 a d c b * DD m a b c d + -z4 1 a c d b / 2 * DD m a b c d + z4 2 a b c d * DD m a b c d + … -/ exact S4e fun a b c d => by unfold dz δ; /-> a b c d : ℕ  ⊢ (z4 0 a c d b - z4 1 a d c b - z4 1 a c d b / 2 + z4 2 a b c d + if b = d then zO a c - zC a c + if a = c then zI else 0 else 0) * DD m a b c d = … + (if b = d then 1 else 0) * ((zO a c - zC a c + (if a = c then 1 else 0) * zI) * DD m a b c d) -/ split_ifs <;> ring
  rw [e4, S4d]
  --> ⊢ 0 ≤ … + (((((S4 fun a b c d => z4 0 a c d b * DD m a b c d) + S4 fun a b c d => -z4 1 a d c b * DD m a b c d) + S4 fun a b c d => -z4 1 a c d b / 2 * DD m a b c d) + S4 fun a b c d => z4 2 a b c d * DD m a b c d) + S2 fun a c => ∑ q ∈ range nM, (zO a c - zC a c + δ a c * zI) * DD m a q c q)
  have k := S2d fun a c => (∑ q ∈ range nM, (4 * z4 2 a q c q - 2 * z4 2 a q q c)) + 2 * zH a c + (12 - 2 * ∑ q ∈ range nM, GA m q q) * zO a c
    - zI * ∑ q ∈ range nM, DD m a q c q + (10 * zI + 2 * ∑ p ∈ range nM, zO p p) * GA m a c
  conv_rhs at k => simp only [sum_add_distrib, ← mul_sum, sum_sub_distrib]
  have E : S2 (fun a c => gz a c * GA m a c) + S2 (fun a c => ∑ q ∈ range nM, (zO a c - zC a c + δ a c * zI) * DD m a q c q) + _ =
      S2 (fun a c => (zz 0 (nM*nM) (a*nM+c) + zz 0 (a*nM+c) (nM*nM)) * GA m a c)
      + S2 (fun a c => ∑ q ∈ range nM, z4 0 a q c q * GA m a c) + S2 (fun a c => ∑ q ∈ range nM, 1.5 * z4 1 a q c q * GA m a c)
      + S2 (fun a c => ∑ q ∈ range nM, z4 2 a q c q * (4 * δ a c - 2 * GA m a c)) + S2 (fun a c => ∑ q ∈ range nM, z4 2 a q q c * (GA m a c - 2 * δ a c))
      + S2 (fun a c => ∑ q ∈ range nM, -2 * z4 2 q a q c * GA m a c) + S2 (fun a c => ∑ q ∈ range nM, z4 2 q a c q * GA m a c)
      + S2 (fun i j => zC i j * (5 * GA m i j - ∑ q ∈ range nM, DD m i q j q)) + S2 (fun i j => zH i j * (2 * δ i j - GA m i j))
      + S2 (fun i j => zO i j * (δ i j * (12 - 2 * ∑ q ∈ range nM, GA m q q) - 5 * GA m i j + ∑ q ∈ range nM, DD m i q j q)) :=
    (congrArg _ k).symm.trans (by
      simp only [S2add]; refine S2c fun a _ c _ => ?_
      --> a : ℕ;  x✝¹ : a < nM;  c : ℕ;  x✝ : c < nM  ⊢ (long)
      simp only [gz, sum_add_distrib, sum_sub_distrib, ← sum_mul, ← mul_sum, δ]; split_ifs <;> ring)
  rw [S2] at i
  --> i : 0 ≤ zI * (30 - 10 * ∑ q ∈ range nM, GA m q q + ∑ a ∈ range nM, ∑ b ∈ range nM, DD m a b a b)
  simp only [cz0, sum_sub_distrib, ← mul_sum] at E ⊢
  --> ⊢ 0 ≤ (zz 0 (nM * nM) (nM * nM) + (4 * ∑ i ∈ range nM, ∑ i_1 ∈ range nM, z4 2 i i_1 i i_1 - 2 * ∑ i ∈ range nM, ∑ i_1 ∈ range nM, z4 2 i i_1 i_1 i) + 2 * ∑ p ∈ range nM, zH p p + 12 * ∑ p ∈ range nM, zO p p + 30 * zI + S2 fun a c => gz a c * GA m a c) + (… + S2 fun a c => (zO a c - zC a c + δ a c * zI) * ∑ i ∈ range nM, DD m a i c i)
  linarith
end HB
end
end

-- Module Low
def Low.Facts : Prop :=
  (Numerics.psd Numerics.«nM» fun «i» «j» : ℕ => ((Numerics.«hm» «i» «j») - (Numerics.«gz» «i» «j»))) ∧
  (Numerics.psd (Numerics.«nM» * Numerics.«nM») fun «x» «y» : ℕ => ((Numerics.«dc» («x» / Numerics.«nM») («x» % Numerics.«nM») («y» / Numerics.«nM») («y» % Numerics.«nM»)) + (Numerics.«dc» («x» % Numerics.«nM») («x» / Numerics.«nM») («y» % Numerics.«nM») («y» / Numerics.«nM»)))) ∧
  True
section
noncomputable section
namespace HB
open QM Numerics Finset Real
open Fock
def an (ψ : Config 6 → ℝ) (s : ℕ) (f : Fn) : Fock := destroy s f (embed 3 ψ)
def an2 (ψ : Config 6 → ℝ) (s t : ℕ) (f g : Fn) : Fock := destroy t g (an ψ s f)
def WF (y : Config 2) : ℝ := 1/‖y 0 - y 1‖ + 0.001 - KF ‖y 0 - y 1‖
theorem tm_KF {N} (i j : Fin N) : Tempered fun y : Config N => KF ‖y i - y j‖ := by
  unfold KF; /-> ⊢ Tempered fun y => 0.1 * rexp (-28e-4 * ‖y i - y j‖ ^ 2) -/ fun_prop (disch := norm_num)
theorem w_WF {N} {i j : Fin N} (h : i ≠ j) : Weight fun y : Config N => 1/‖y i - y j‖ + 0.001 - KF ‖y i - y j‖ :=
  Weight.sub (by fun_prop (disch := assumption)) (tm_KF i j).weight
theorem baz2 (G : Grid.Facts) {F} (h : Tm F) {u : Config 2 → ℝ} (hu : Test u) :
    Integrable (fun y : Config 2 => F (y 0, y 1) * u y) ∧ 2 * (∫ y : Config 2, F (y 0, y 1) * u y) - UU F F ≤ ∫ y, WF y * u y^2 := by
  have mp := volume_preserving_finTwoArrow Space
  --> mp : MeasurePreserving (⇑MeasurableEquiv.finTwoArrow) volume volume
  obtain ⟨C, c⟩ := hu.compact.exists_bound_of_continuous hu.smooth.continuous
  --> C : ℝ;  c : ∀ (x : Config 2), ‖u x‖ ≤ C
  have i1 : Integrable (fun y : Config 2 => F (y 0, y 1) * u y) :=
    (mp.integrable_comp_of_integrable h.i).mul_bdd hu.smooth.continuous.aestronglyMeasurable (.of_forall c)
  have i2 : Integrable (fun y : Config 2 => UF ‖y 0 - y 1‖ * (F (y 0, y 1) * F (y 0, y 1))) := mp.integrable_comp_of_integrable (h.int h)
  have e : UU F F = ∫ y : Config 2, UF ‖y 0 - y 1‖ * (F (y 0, y 1) * F (y 0, y 1)) := (mp.integral_comp' _).symm
  have w : Weight WF := w_WF (by decide)
  refine ⟨i1, ?_⟩
  --> ⊢ (2 * ∫ (y : Config 2), F (y 0, y 1) * u y) - UU F F ≤ ∫ (y : Config 2), WF y * u y ^ 2
  rw [e, ← integral_const_mul, ← integral_sub (i1.const_mul _) i2]
  --> ⊢ ∫ (a : Config 2), 2 * (F (a 0, a 1) * u a) - UF ‖a 0 - a 1‖ * (F (a 0, a 1) * F (a 0, a 1)) ≤ ∫ (y : Config 2), WF y * u y ^ 2
  refine integral_mono_ae ((i1.const_mul _).sub i2) (by fun_prop) ?_
  --> ⊢ (fun a => …) ≤ᵐ[volume] fun y => WF y * u y ^ 2
  filter_upwards [ae_distinct] with y hy
  --> y : Config 2;  hy : ∀ (i j : Fin 2), i ≠ j → y i ≠ y j
  --> ⊢ 2 * (F (y 0, y 1) * u y) - UF ‖y 0 - y 1‖ * (F (y 0, y 1) * F (y 0, y 1)) ≤ WF y * u y ^ 2
  obtain ⟨a, b⟩ := u_bd G (norm_sub_pos_iff.2 (hy 0 1 (by decide)))
  --> a : 0 < UF ‖y 0 - y 1‖;  b : 1 ≤ UF ‖y 0 - y 1‖ * (1 / ‖y 0 - y 1‖ + 1e-3 - KF ‖y 0 - y 1‖)
  refine le_of_mul_le_mul_left ?_ a
  --> ⊢ UF ‖y 0 - y 1‖ * (2 * (F (y 0, y 1) * u y) - …) ≤ UF ‖y 0 - y 1‖ * (WF y * u y ^ 2)
  have := mul_le_mul_of_nonneg_right b (sq_nonneg (u y))
  --> this : 1 * u y ^ 2 ≤ UF ‖y 0 - y 1‖ * (1 / ‖y 0 - y 1‖ + 1e-3 - KF ‖y 0 - y 1‖) * u y ^ 2
  unfold WF; /-> ⊢ … ≤ UF ‖y 0 - y 1‖ * ((1 / ‖y 0 - y 1‖ + 1e-3 - KF ‖y 0 - y 1‖) * u y ^ 2) -/ linarith [sq_nonneg (u y - UF ‖y 0 - y 1‖ * F (y 0, y 1))]
def XX (x : ℕ) (a : ℕ × ℕ) : ℝ := if x < nM*nM then oco (x/nM) a.1 * oco (x%nM) a.2 else xco (x-nM*nM) a.1 a.2 + xco (x-nM*nM) a.2 a.1
abbrev BI := range nB ×ˢ range nB
theorem PF_eq (x) : PF x = lc BI (XX x) fun a => tp (bf a.1) (bf a.2) := by
  unfold PF XX; split_ifs
  --> h✝ : x < nM * nM
  --> ⊢ tp (orb (x / nM)) (orb (x % nM)) = lc BI (fun a => oco (x / nM) a.1 * oco (x % nM) a.2) fun a => tp (bf a.1) (bf a.2)
  · ext z; simp only [tp, orb, lc, sum_product, sum_mul_sum]; /-> z : Space × Space  ⊢ ∑ i ∈ range nB, ∑ j ∈ range nB, oco (x / nM) i * bf i z.1 * (oco (x % nM) j * bf j z.2) = ∑ x_1 ∈ range nB, ∑ x_2 ∈ range nB, oco (x / nM) x_1 * oco (x % nM) x_2 * (bf x_1 z.1 * bf x_2 z.2) -/ exact sc fun _ _ => sc fun _ _ => by ring
  --> h✝ : ¬x < nM * nM
  --> ⊢ chi (x - nM * nM) = lc BI (fun a => xco (x - nM * nM) a.1 a.2 + xco (x - nM * nM) a.2 a.1) fun a => tp (bf a.1) (bf a.2)
  · rfl
theorem tm_PF (x) : Tm (PF x) := by rw [PF_eq]; /-> ⊢ Tm (lc BI (XX x) fun a => tp (bf a.1) (bf a.2)) -/ exact .lc fun _ => .tp (t_bf _) (t_bf _)
def AA (ψ : Config 6 → ℝ) (s t x : ℕ) : Fock := ∑ a ∈ BI, XX x a • an2 ψ s t (bf a.1) (bf a.2)
theorem d_lc (s c Φ) : destroy s (lc (range nB) c bf) Φ = ∑ a ∈ range nB, c a • destroy s (bf a) Φ :=
  destroy_sum s Φ (fun _ _ => (t_bf _).rapid) c
def VV (ψ : Config 6 → ℝ) (s t : ℕ) : ℝ := ∑ i with spin 3 i = s, ∑ j with spin 3 j = t ∧ j ≠ i, ∫ x, WF ![x i, x j] * ψ x^2
def Ac (ψ : Config 6 → ℝ) (s t k : ℕ) : Fock := ∑ a ∈ range nB, an2 ψ s t (bf a) (lc (range nB) (xco k a) bf)
variable {ψ : Config 6 → ℝ}
theorem AA_o (s t) {x} (h : x < nM*nM) : AA ψ s t x = an2 ψ s t (orb (x/nM)) (orb (x%nM)) := by
  simp only [AA, XX, if_pos h, sum_product, an2, an, orb, d_lc, map_sum, map_smul, smul_sum, mul_smul]
  
theorem AA_k (s t k) : AA ψ s t (nM*nM+k) = Ac ψ s t k - Ac ψ t s k := by
  simp only [AA, XX, if_neg (Nat.not_lt.2 (Nat.le_add_right _ _)), Nat.add_sub_cancel_left, sum_product, add_smul, sum_add_distrib, Ac, an2, d_lc, sub_eq_add_neg, ← sum_neg_distrib]
  --> ⊢ ∑ x ∈ range nB, ∑ x_1 ∈ range nB, xco k x x_1 • (destroy t (bf x_1)) (an ψ s (bf x)) + ∑ x ∈ range nB, ∑ x_1 ∈ range nB, xco k x_1 x • (destroy t (bf x_1)) (an ψ s (bf x)) = ∑ a ∈ range nB, ∑ a_1 ∈ range nB, xco k a a_1 • (destroy t (bf a_1)) (an ψ s (bf a)) + ∑ x ∈ range nB, ∑ x_1 ∈ range nB, -(xco k x x_1 • (destroy s (bf x_1)) (an ψ t (bf x)))
  congr 1; rw [sum_comm]; /-> ⊢ ∑ y ∈ range nB, ∑ x ∈ range nB, xco k y x • (destroy t (bf y)) (an ψ s (bf x)) = … -/ exact sc fun _ _ => sc fun _ _ => by rw [an, destroy_destroy, smul_neg, an]
theorem liftV (hP : Pauli 3 ψ) (hψ : Test ψ) (G : Grid.Facts) (s t n) (C : ℕ → ℕ → ℝ) :
    2 * ∑ x ∈ range n, inner ℝ (∑ y ∈ range n, C y x • AA ψ s t y) (AA ψ s t x)
    - qv (range n) (fun x y => UU (PF x) (PF y)) (fun x => ∑ y ∈ range n, C y x • AA ψ s t y) ≤ VV ψ s t := by
  let M := fun a b => 2 * C a b - ∑ i ∈ range n, C a i * ∑ j ∈ range n, C b j * UU (PF i) (PF j)
  trans qv (range n) M (AA ψ s t)
  --> ⊢ … ≤ qv (range n) M (AA ψ s t)
  · rw [qv_conj]; simp only [qv, M, sub_mul, sum_sub_distrib, sum_inner, real_inner_smul_left, mul_assoc (2:ℝ), ← mul_sum]
    rw [sum_comm]
  --> ⊢ qv (range n) M (AA ψ s t) ≤ VV ψ s t
  unfold AA; rw [qv_conj]
  --> ⊢ (qv BI (fun a b => ∑ i ∈ range n, XX i a * ∑ j ∈ range n, XX j b * M i j) fun a => an2 ψ s t (bf a.1) (bf a.2)) ≤ VV ψ s t
  simp only [qv, an2, an, inner_destroy₂ s t hP hψ.trial.rapid (t_bf _).rapid (t_bf _).rapid (t_bf _).rapid (t_bf _).rapid]
  --> ⊢ ∑ x ∈ BI, ∑ x_1 ∈ BI, (∑ i ∈ range n, XX i x * ∑ j ∈ range n, XX j x_1 * M i j) * spinRdm₂ 3 ψ s t (bf x.1) (bf x.2) (bf x_1.1) (bf x_1.2) ≤ VV ψ s t
  refine lift_pairs (w := WF) s t hP hψ (w_WF (by decide)) (fun _ _ => ⟨(t_bf _).rapid, (t_bf _).rapid⟩) fun u hu _ => ?_
  --> u : (Fin 2 → Space) → ℝ;  hu : Test u;  x✝ : s = t → Pauli 2 u
  --> ⊢ ∑ a ∈ BI, ∑ b ∈ BI, (∑ i ∈ range n, XX i a * ∑ j ∈ range n, XX j b * M i j) * ((∫ (y : Fin 2 → Space), bf a.1 (y 0) * bf a.2 (y 1) * u y) * ∫ (y : Fin 2 → Space), bf b.1 (y 0) * bf b.2 (y 1) * u y) ≤ ∫ (y : Config 2), WF y * u y ^ 2
  let L := fun F : Fn2 => ∫ y : Config 2, F (y 0, y 1) * u y
  have ln : ∀ {ι : Type} (s : Finset ι) c (f : ι → Fn2), (∀ i, Tm (f i)) → L (lc s c f) = ∑ i ∈ s, c i * L (f i) := fun s c f h => by
    --> x✝ : s✝ = t → Pauli 2 u;  ι✝ : Type;  s : Finset ι✝;  c : ι✝ → ℝ;  f : ι✝ → Space × Space → ℝ
    --> h : ∀ (i : ι✝), Tm (f i)  ⊢ L (lc s c f) = ∑ i ∈ s, c i * L (f i)
    simp only [L, lc, sum_mul, mul_assoc, ← integral_const_mul]
    --> ⊢ ∫ (y : Config 2), ∑ x ∈ s, c x * (f x (y 0, y 1) * u y) = ∑ x ∈ s, ∫ (a : Config 2), c x * (f x (a 0, a 1) * u a)
    exact integral_finsetSum _ fun i _ => (baz2 G (h i) hu).1.const_mul _
  trans quad n M fun x => L (PF x)
  --> ⊢ … ≤ quad n M fun x => L (PF x)
  · simp only [PF_eq, ln _ _ _ fun _ => Tm.tp (t_bf _) (t_bf _), mul_comm (XX _ _) (L _)]
    --> ⊢ … ≤ quad n M fun x => ∑ x_1 ∈ BI, L (tp (bf x_1.1) (bf x_1.2)) * XX x x_1
    rw [quad_conj]; refine le_of_eq (sum_congr rfl fun a _ => sum_congr rfl fun b _ => ?_)
    --> a : ℕ × ℕ;  x✝¹ : a ∈ BI;  b : ℕ × ℕ;  x✝ : b ∈ BI
    --> ⊢ … = (L (tp (bf a.1) (bf a.2)) * ∑ i ∈ range n, ∑ j ∈ range n, XX i a * M i j * XX j b) * L (tp (bf b.1) (bf b.2))
    simp only [mul_sum, sum_mul, L, tp]; /-> ⊢ ∑ x ∈ range n, ∑ i ∈ range n, XX x a * (XX i b * M x i) * … = ∑ x ∈ range n, ∑ i ∈ range n, (∫ (y : Config 2), bf a.1 (y 0) * bf a.2 (y 1) * u y) * (XX x a * M x i * XX i b) * ∫ (y : Config 2), bf b.1 (y 0) * bf b.2 (y 1) * u y -/ exact sc fun _ _ => sc fun _ _ => by ring
  --> ⊢ (quad n M fun x => L (PF x)) ≤ ∫ (y : Config 2), WF y * u y ^ 2
  refine le_trans (le_of_eq ?_) (baz2 G (Tm.lc (s := range n) (c := fun i => ∑ a ∈ range n, L (PF a) * C a i) tm_PF) hu).2
  --> ⊢ (quad n M fun x => L (PF x)) = (2 * ∫ (y : Config 2), lc (range n) (fun i => ∑ a ∈ range n, L (PF a) * C a i) PF (y 0, y 1) * u y) - UU (lc (range n) (fun i => ∑ a ∈ range n, L (PF a) * C a i) PF) (lc (range n) (fun i => ∑ a ∈ range n, L (PF a) * C a i) PF)
  rw [quad_sub, quad_mul, ← quad_conj']; congr 1
  --> ⊢ (2 * quad n C fun x => L (PF x)) = 2 * …
  · congr 1; refine .trans ?_ (ln _ _ _ tm_PF).symm
    --> ⊢ (quad n C fun x => L (PF x)) = ∑ i ∈ range n, (∑ a ∈ range n, L (PF a) * C a i) * L (PF i)
    simp only [sum_mul]; /-> ⊢ (quad n C fun x => L (PF x)) = ∑ x ∈ range n, ∑ i ∈ range n, L (PF i) * C i x * L (PF x) -/ exact sum_comm
  --> ⊢ (quad n (fun i j => UU (PF i) (PF j)) fun i => ∑ a ∈ range n, L (PF a) * C a i) = …
  · rw [UU_l tm_PF (.lc tm_PF)]; refine sc fun i _ => ?_
    --> i : ℕ;  x✝ : i < n
    --> ⊢ ∑ j ∈ range n, … i * (fun i j => UU (PF i) (PF j)) i j * … j = (∑ a ∈ range n, L (PF a) * C a i) * UU (PF i) (lc (range n) (fun i => ∑ a ∈ range n, L (PF a) * C a i) PF)
    rw [UU_r tm_PF (tm_PF _), mul_sum]; /-> ⊢ … = ∑ i_1 ∈ range n, (∑ a ∈ range n, L (PF a) * C a i) * ((∑ a ∈ range n, L (PF a) * C a i_1) * UU (PF i) (PF i_1)) -/ exact sc fun _ _ => by ring
theorem tier (O : One.Facts) (OB : OneB.Facts) (C : TwoC.Facts) (s t) {k} (hk : k < nK) (Φ : Fock) :
    0 ≤ qv (range nB) (dk k) (fun a => an ψ s (bf a)) + 2 * inner ℝ Φ (Ac ψ s t k) + gk k * inner ℝ Φ Φ := by
  let g := fun a => lc (range nB) (xco k a) bf
  let w := fun a => create t (g a) Φ
  obtain ⟨-, p1, p2⟩ := C.2.1 k hk
  --> p1 : psd nB fun i j => tm k i j
  --> p2 : psd (nB + nB) fun i j => if i < nB then if j < nB then dk k i j else if i = j - nB then 1 else 0 else if j < nB then if j = i - nB then 1 else 0 else tm k (i - nB) (j - nB)
  have p := sum_inner_nonneg p2 fun i => if i < nB then an ψ s (bf i) else w (i-nB)
  --> p : 0 ≤ ∑ i ∈ range (nB + nB), ∑ j ∈ range (nB + nB), (if i < nB then if j < nB then dk k i j else if i = j - nB then 1 else 0 else if j < nB then if j = i - nB then 1 else 0 else tm k (i - nB) (j - nB)) * inner ℝ (if i < nB then an ψ s (bf i) else w (i - nB)) (if j < nB then an ψ s (bf j) else w (j - nB))
  have lt : ∀ i, ¬ nB+i < nB := by omega
  simp only [sum_range_add, sum_add_distrib, lt, if_false, Nat.add_sub_cancel_left] at p
  have mr : ∀ i, i < nB ↔ i ∈ range nB := by simp
  simp +contextual only [mr, if_true, ite_mul, one_mul, zero_mul, sum_ite_eq, sum_ite_eq', real_inner_comm (w _) (an _ _ _)] at p
  --> p : 0 ≤ ∑ x ∈ range nB, ∑ x_1 ∈ range nB, dk k x x_1 * inner ℝ (an ψ s (bf x)) (an ψ s (bf x_1)) + ∑ x ∈ range nB, inner ℝ (w x) (an ψ s (bf x)) + (∑ x ∈ range nB, inner ℝ (w x) (an ψ s (bf x)) + ∑ x ∈ range nB, ∑ x_1 ∈ range nB, tm k x x_1 * inner ℝ (w x) (w x_1))
  have a : ∑ a ∈ range nB, inner ℝ (w a) (an ψ s (bf a)) = inner ℝ Φ (Ac ψ s t k) := by
    simp only [w, inner_create, Ac, inner_sum]; /-> ⊢ ∑ x ∈ range nB, inner ℝ Φ ((destroy t (g x)) (an ψ s (bf x))) = ∑ i ∈ range nB, inner ℝ Φ (an2 ψ s t (bf i) (lc (range nB) (xco k i) bf)) -/ rfl
  have b : qv (range nB) (tm k) w + qv (range nB) (tm k) (fun a => destroy t (g a) Φ) = gk k * inner ℝ Φ Φ := by
    simp only [qv, ← sum_add_distrib, gk, sum_mul _ _ (inner ℝ Φ Φ)]; refine sc fun a ha => sc fun b hb => ?_
    --> a : ℕ;  ha : a < nB;  b : ℕ;  hb : b < nB
    --> ⊢ tm k a b * inner ℝ (w a) (w b) + tm k a b * inner ℝ ((destroy t (g a)) Φ) ((destroy t (g b)) Φ) = (tm k a b * ∑ i ∈ range (lX k a), xco k a (iX k a i) * ∑ j ∈ range (lX k b), xco k b (iX k b j) * sbb (iX k a i) (iX k b j)) * inner ℝ Φ Φ
    rw [Sp.ipb (w := xco k a) (v := xco k b) O OB (C.1.2.2 k hk a ha) (C.1.2.2 k hk b hb), inner_create,
      destroy_create _ _ _ (t_lc t_bf).rapid (t_lc t_bf).rapid, inner_sub_right, real_inner_smul_right, if_pos rfl,
      real_inner_comm (create _ _ _), inner_create, ip]; /-> ⊢ tm k a b * ((∫ (y : Space), lc (range nB) (xco k a) bf y * lc (range nB) (xco k b) bf y) * inner ℝ Φ Φ - inner ℝ ((destroy t (lc (range nB) (xco k a) bf)) Φ) ((destroy t (lc (range nB) (xco k b) bf)) Φ)) + … = (tm k a b * ∫ (x : Space), lc (range nB) (xco k a) bf x * lc (range nB) (xco k b) bf x) * inner ℝ Φ Φ -/ ring
  have := sum_inner_nonneg p1 fun a => destroy t (g a) Φ
  --> this : 0 ≤ ∑ i ∈ range nB, ∑ j ∈ range nB, tm k i j * inner ℝ ((destroy t (g i)) Φ) ((destroy t (g j)) Φ)
  unfold qv at *; /-> b : ∑ i ∈ range nB, ∑ j ∈ range nB, tm k i j * inner ℝ (w i) (w j) + ∑ i ∈ range nB, ∑ j ∈ range nB, tm k i j * inner ℝ ((fun a => (destroy t (g a)) Φ) i) ((fun a => (destroy t (g a)) Φ) j) = gk k * inner ℝ Φ Φ  ⊢ 0 ≤ ∑ i ∈ range nB, ∑ j ∈ range nB, dk k i j * inner ℝ ((fun a => an ψ s (bf a)) i) ((fun a => an ψ s (bf a)) j) + 2 * inner ℝ Φ (Ac ψ s t k) + gk k * inner ℝ Φ Φ -/ linarith
structure AllF : Prop where
  G : Grid.Facts
  O : One.Facts
  OB : OneB.Facts
  T : Two.Facts
  TB : TwoB.Facts
  C : TwoC.Facts
  Z : Baz.Facts
  P : Pqg.Facts
  L : Low.Facts
def BV (ψ : Config 6 → ℝ) (s t : ℕ) : ℝ := S4 fun a b c d => bz (a*nM+b) (c*nM+d) * inner ℝ (an2 ψ s t (orb a) (orb b)) (an2 ψ s t (orb c) (orb d))
def ND (ψ : Config 6 → ℝ) (s : ℕ) : ℝ := qv (range nB) dm fun a => an ψ s (bf a)
theorem two_st (F : AllF) (hP : Pauli 3 ψ) (hψ : Test ψ) (s t) : BV ψ s t ≤ VV ψ s t + if s = t then 0 else ND ψ s + ND ψ t := by
  let Φ := fun x => ∑ y ∈ range (nM*nM), CC y x • AA ψ s t y
  have a := liftV hP hψ F.G s t (nM*nM+nK) fun y x => if y < nM*nM then CC y x else 0
  --> a : (2 * ∑ x ∈ range (nM * nM + nK), inner ℝ (∑ y ∈ range (nM * nM + nK), (if y < nM * nM then CC y x else 0) • AA ψ s t y) (AA ψ s t x) - qv (range (nM * nM + nK)) (fun x y => UU (PF x) (PF y)) fun x => ∑ y ∈ range (nM * nM + nK), (if y < nM * nM then CC y x else 0) • AA ψ s t y) ≤ VV ψ s t
  have e : ∀ x, ∑ y ∈ range (nM*nM+nK), (if y < nM*nM then CC y x else 0) • AA ψ s t y = Φ x := fun x => by
    --> x : ℕ  ⊢ ∑ y ∈ range (nM * nM + nK), (if y < nM * nM then CC y x else 0) • AA ψ s t y = Φ x
    rw [sum_range_add, sum_eq_zero (s := range nK) (by simp), add_zero]; /-> ⊢ ∑ x_1 ∈ range (nM * nM), (if x_1 < nM * nM then CC x_1 x else 0) • AA ψ s t x_1 = Φ x -/ exact sc fun y h => by rw [if_pos h]
  simp only [e] at a; rw [sum_range_add] at a
  --> a : (2 * (∑ x ∈ range (nM * nM), inner ℝ (Φ x) (AA ψ s t x) + ∑ x ∈ range nK, inner ℝ (Φ (nM * nM + x)) (AA ψ s t (nM * nM + x))) - qv (range (nM * nM + nK)) (fun x y => UU (PF x) (PF y)) fun x => Φ x) ≤ VV ψ s t
  have b : qv _ _ Φ ≤ _ := baz_le F.Z (n := nM*nM) (AA ψ s t)
  --> b : qv (range (nM * nM + nK)) u2 Φ ≤ qv (range (nM * nM)) (fun x y => CC y x) (AA ψ s t)
  have c : ∑ x ∈ range (nM*nM), inner ℝ (Φ x) (AA ψ s t x) = qv (range (nM*nM)) (fun x y => CC y x) (AA ψ s t) := sc fun x _ => by
    --> x : ℕ;  x✝ : x < nM * nM
    --> ⊢ inner ℝ (Φ x) (AA ψ s t x) = ∑ j ∈ range (nM * nM), (fun x y => CC y x) x j * inner ℝ (AA ψ s t x) (AA ψ s t j)
    rw [real_inner_comm]; /-> ⊢ inner ℝ (AA ψ s t x) (Φ x) = … -/ simp only [Φ, inner_sum, real_inner_smul_right]
  have d : BV ψ s t = qv (range (nM*nM)) (fun x y => CC y x) (AA ψ s t) :=
    (qv_flat bz fun a b => an2 ψ s t (orb a) (orb b)).symm.trans (sc fun x hx => sc fun y hy => by
      --> x : ℕ;  hx : x < nM * nM;  y : ℕ;  hy : y < nM * nM
      --> ⊢ bz x y * inner ℝ ((fun x => an2 ψ s t (orb (x / nM)) (orb (x % nM))) x) ((fun x => an2 ψ s t (orb (x / nM)) (orb (x % nM))) y) = (fun x y => CC y x) x y * inner ℝ (AA ψ s t x) (AA ψ s t y)
      rw [bz_ok F.Z (by omega) (by omega), AA_o _ _ hx, AA_o _ _ hy])
  have f : qv (range (nM*nM+nK)) u2 Φ = qv (range (nM*nM+nK)) (fun x y => UU (PF x) (PF y)) (fun x => Φ x) + ∑ k ∈ range nK, 2 * gk k * inner ℝ (Φ (nM*nM+k)) (Φ (nM*nM+k)) := by
    simp only [qv, u2, add_mul, sum_add_distrib]; congr 1
    --> ⊢ ∑ x ∈ range (nM * nM + nK), ∑ x_1 ∈ range (nM * nM + nK), ux x x_1 * inner ℝ (Φ x) (Φ x_1) = ∑ x ∈ range (nM * nM + nK), ∑ x_1 ∈ range (nM * nM + nK), UU (PF x) (PF x_1) * inner ℝ (Φ x) (Φ x_1)
    · exact sc fun x hx => sc fun y hy => by rw [ux_ok F.T F.TB F.C hx hy]
    --> ⊢ ∑ x ∈ range (nM * nM + nK), ∑ x_1 ∈ range (nM * nM + nK), (if x = x_1 then if x < nM * nM then 0 else 2 * gk (x - nM * nM) else 0) * inner ℝ (Φ x) (Φ x_1) = …
    · simp +contextual only [ite_mul, zero_mul, sum_ite_eq, if_true]
      --> ⊢ (∑ x ∈ range (nM * nM + nK), if x < nM * nM then 0 else 2 * gk (x - nM * nM) * inner ℝ (Φ x) (Φ x)) = …
      rw [sum_range_add, sum_eq_zero fun x h => if_pos (mem_range.1 h)]; /-> ⊢ (0 + ∑ x ∈ range nK, if nM * nM + x < nM * nM then 0 else 2 * gk (nM * nM + x - nM * nM) * inner ℝ (Φ (nM * nM + x)) (Φ (nM * nM + x))) = … -/ simp
  have g : 0 ≤ (if s = t then 0 else ND ψ s + ND ψ t) + 2 * ∑ k ∈ range nK, inner ℝ (Φ (nM*nM+k)) (AA ψ s t (nM*nM+k)) + ∑ k ∈ range nK, 2 * gk k * inner ℝ (Φ (nM*nM+k)) (Φ (nM*nM+k)) := by
    split_ifs with h
    --> h : s = t
    --> ⊢ 0 ≤ 0 + 2 * ∑ k ∈ range nK, inner ℝ (Φ (nM * nM + k)) (AA ψ s t (nM * nM + k)) + ∑ k ∈ range nK, 2 * gk k * inner ℝ (Φ (nM * nM + k)) (Φ (nM * nM + k))
    · simp only [AA_k, h, sub_self, inner_zero_right, sum_const_zero, mul_zero, zero_add]
      --> ⊢ 0 ≤ ∑ k ∈ range nK, 2 * gk k * inner ℝ (Φ (nM * nM + k)) (Φ (nM * nM + k))
      exact sum_nonneg fun k hk => mul_nonneg (mul_nonneg zero_le_two (F.C.2.1 k (mem_range.1 hk)).1) real_inner_self_nonneg
    --> h : ¬s = t  ⊢ 0 ≤ ND ψ s + ND ψ t + … + …
    have n : ∀ s, ND ψ s = ∑ k ∈ range nK, qv (range nB) (dk k) fun a => an ψ s (bf a) := fun s => by
      --> e : ∀ (x : ℕ), ∑ y ∈ range (nM * nM + nK), (if y < nM * nM then CC y x else 0) • AA ψ s✝ t y = Φ x
      --> a : (2 * (∑ x ∈ range (nM * nM), inner ℝ (Φ x) (AA ψ s✝ t x) + ∑ x ∈ range nK, inner ℝ (Φ (nM * nM + x)) (AA ψ s✝ t (nM * nM + x))) - …) ≤ VV ψ s✝ t
      --> b : qv (range (nM * nM + nK)) u2 Φ ≤ qv (range (nM * nM)) (fun x y => CC y x) (AA ψ s✝ t)
      --> c : ∑ x ∈ range (nM * nM), inner ℝ (Φ x) (AA ψ s✝ t x) = qv (range (nM * nM)) (fun x y => CC y x) (AA ψ s✝ t)
      --> d : BV ψ s✝ t = qv (range (nM * nM)) (fun x y => CC y x) (AA ψ s✝ t);  h : ¬s✝ = t
      --> ⊢ ND ψ s = ∑ k ∈ range nK, qv (range nB) (dk k) fun a => an ψ s (bf a)
      simp only [ND, qv, dm, sum_mul]; /-> ⊢ ∑ x ∈ range nB, ∑ j ∈ range nB, ∑ i ∈ range nK, dk i x j * inner ℝ (an ψ s (bf x)) (an ψ s (bf j)) = ∑ k ∈ range nK, ∑ x ∈ range nB, ∑ x_1 ∈ range nB, dk k x x_1 * inner ℝ (an ψ s (bf x)) (an ψ s (bf x_1)) -/ exact sum_comm_cycle
    simp only [n, mul_sum, ← sum_add_distrib]; refine sum_nonneg fun k hk => ?_
    --> k : ℕ;  hk : k ∈ range nK
    --> ⊢ 0 ≤ ((qv (range nB) (dk k) fun a => an ψ s (bf a)) + qv (range nB) (dk k) fun a => an ψ t (bf a)) + 2 * … + …
    have p := tier (ψ := ψ) F.O F.OB F.C s t (mem_range.1 hk) (Φ (nM*nM+k))
    --> p : 0 ≤ (qv (range nB) (dk k) fun a => an ψ s (bf a)) + 2 * inner ℝ (Φ (nM * nM + k)) (Ac ψ s t k) + gk k * inner ℝ (Φ (nM * nM + k)) (Φ (nM * nM + k))
    have q := tier (ψ := ψ) F.O F.OB F.C t s (mem_range.1 hk) (-Φ (nM*nM+k))
    --> q : 0 ≤ (qv (range nB) (dk k) fun a => an ψ t (bf a)) + 2 * inner ℝ (-Φ (nM * nM + k)) (Ac ψ t s k) + gk k * inner ℝ (-Φ (nM * nM + k)) (-Φ (nM * nM + k))
    rw [inner_neg_neg, inner_neg_left] at q; rw [AA_k, inner_sub_right]; /-> q : 0 ≤ … + 2 * -inner ℝ (Φ (nM * nM + k)) (Ac ψ t s k) + gk k * inner ℝ (Φ (nM * nM + k)) (Φ (nM * nM + k))  ⊢ 0 ≤ … + 2 * (inner ℝ (Φ (nM * nM + k)) (Ac ψ s t k) - inner ℝ (Φ (nM * nM + k)) (Ac ψ t s k)) + … -/ linarith
  linarith
theorem one_s (F : AllF) (hP : Pauli 3 ψ) (hψ : Test ψ) (s) :
    spinCount 6 3 s * (-0.222) * (∫ x, ψ x^2) + qv (range nM) hm (fun p => an ψ s (orb p)) + ND ψ s ≤
    ∑ i with spin 3 i = s, ((∫ x, gradSqOf i ψ x) / 2 + ∫ x, V1 (x i) * ψ x ^ 2) := by
  refine le_trans (le_of_eq ?_) (lift_spin (t := range nB) (M := fun a b => -mm a b) (f := bf) (e := -0.222) s (by omega) hψ w_V1 (fun _ _ => (t_bf _).rapid) fun u hu => ?_)
  --> ⊢ … = (↑(spinCount 6 3 s) * -0.222 * ∫ (x : Config 6), ψ x ^ 2) - ∑ a ∈ range nB, ∑ b ∈ range nB, -mm a b * spinRdm₁ 3 ψ s (bf a) (bf b)
  · simp only [an, orb, d_lc, ND]; rw [qv_conj]
    --> ⊢ ((… + qv (range nB) (fun a b => ∑ i ∈ range nM, oco i a * ∑ j ∈ range nM, oco j b * hm i j) fun a => (destroy s (bf a)) (embed 3 ψ)) + qv (range nB) dm fun a => (destroy s (bf a)) (embed 3 ψ)) = …
    simp only [qv, inner_destroy₁ s hP hψ.trial.rapid (t_bf _).rapid (t_bf _).rapid, mm, hoc, neg_mul, sum_neg_distrib, add_mul, sum_add_distrib, mul_comm (hm _ _)]; ring
  --> u : Space → ℝ;  hu : Test u
  --> ⊢ -0.222 * ∫ (y : Space), u y ^ 2 ≤ form₁ V1 u u + ∑ a ∈ range nB, ∑ b ∈ range nB, -mm a b * ((∫ (y : Space), bf a y * u y) * ∫ (y : Space), bf b y * u y)
  · have := one_body F.O F.OB F.G hu
    --> this : (quad nB mm fun b => ip (bf b) u) ≤ form₁ V1 u u + 0.222 * ∫ (x : Space), u x ^ 2
    simp only [quad, ip, mul_comm _ (mm _ _), mul_assoc] at this
    --> this : ∑ x ∈ range nB, ∑ j ∈ range nB, mm x j * ((∫ (x_1 : Space), bf x x_1 * u x_1) * ∫ (x : Space), bf j x * u x) ≤ …
    simp only [neg_mul, sum_neg_distrib]; /-> ⊢ -(0.222 * ∫ (y : Space), u y ^ 2) ≤ form₁ V1 u u + -∑ x ∈ range nB, ∑ x_1 ∈ range nB, mm x x_1 * ((∫ (y : Space), bf x y * u y) * ∫ (y : Space), bf x_1 y * u y) -/ linarith
theorem sdp (F : AllF) (hP : Pauli 3 ψ) (hψ : Test ψ) (hn : ∫ x, ψ x^2 = 1) :
    -cz0 ≤ ∑ s ∈ range 2, qv (range nM) hm (fun p => an ψ s (orb p)) + (∑ s ∈ range 2, ∑ t ∈ range 2, BV ψ s t)/2 := by
  obtain ⟨m, h1, h2⟩ := exists_spinOrbitals (n := nM*2) (fun p => p%2) (f := fun p => orb (p/2)) (by omega) hP hψ.trial.rapid hn (fun _ _ => (t_orb _).rapid)
    (psd_congr F.C.2.2.1 fun p hp q hq => by rw [soo, Sp.ipb F.O F.OB (spO F.TB (by omega)) (spO F.TB (by omega))]; /-> p : ℕ;  hp : p < nM * 2;  q : ℕ;  hq : q < nM * 2  ⊢ (if p = q then 1 else 0) - (if p % 2 = q % 2 then 1 else 0) * ip (lc (range nB) (oco (p / 2)) bf) (lc (range nB) (oco (q / 2)) bf) = SpinOrbitals.δ p q - SpinOrbitals.δ (p % 2) (q % 2) * ∫ (y : Space), orb (p / 2) y * orb (q / 2) y -/ rfl)
  --> m : SpinOrbitals (fun p => p % 2) (spinCount 6 3)
  --> h1 : ∀ p < nM * 2, ∀ q < nM * 2, p % 2 = q % 2 → m.γ p q = spinRdm₁ 3 ψ (p % 2) (orb (p / 2)) (orb (q / 2))
  --> h2 : ∀ p < nM * 2, ∀ q < nM * 2, ∀ r < nM * 2, ∀ s < nM * 2, p % 2 = r % 2 → q % 2 = s % 2 → m.Γ p q r s = spinRdm₂ 3 ψ (p % 2) (q % 2) (orb (p / 2)) (orb (q / 2)) (orb (r / 2)) (orb (s / 2))
  have r := fun p => (t_orb p).rapid
  --> r : ∀ (p : ℕ), Rapid (orb p)
  have a : ∀ M, ∑ s ∈ range 2, qv (range nM) M (fun p => an ψ s (orb p)) = S2 fun a c => M a c * GA m a c := fun M => by
    --> M : ℕ → ℕ → ℝ
    --> ⊢ (∑ s ∈ range 2, qv (range nM) M fun p => an ψ s (orb p)) = S2 fun a c => M a c * GA m a c
    simp only [qv, GA, mul_sum]; rw [← sum_comm_cycle]; refine S2c fun a ha c hc => sc fun s hs => ?_
    --> a : ℕ;  ha : a < nM;  c : ℕ;  hc : c < nM;  s : ℕ;  hs : s < 2
    --> ⊢ M a c * inner ℝ (an ψ s (orb a)) (an ψ s (orb c)) = M a c * m.γ (a * 2 + s) (c * 2 + s)
    rw [h1 _ (by omega) _ (by omega) (by omega)]; simp only [dv hs]
    --> ⊢ M a c * inner ℝ (an ψ s (orb a)) (an ψ s (orb c)) = M a c * spinRdm₁ 3 ψ s (orb a) (orb c)
    rw [an, an, inner_destroy₁ s hP hψ.trial.rapid (r _) (r _)]
  have b : ∀ M : ℕ → ℕ → ℕ → ℕ → ℝ, ∑ s ∈ range 2, ∑ t ∈ range 2, S4 (fun a b c d => M a b c d * inner ℝ (an2 ψ s t (orb a) (orb b)) (an2 ψ s t (orb c) (orb d))) = S4 fun a b c d => M a b c d * DD m a b c d := fun M => by
    --> M : ℕ → ℕ → ℕ → ℕ → ℝ
    --> ⊢ (∑ s ∈ range 2, ∑ t ∈ range 2, S4 fun a b c d => M a b c d * inner ℝ (an2 ψ s t (orb a) (orb b)) (an2 ψ s t (orb c) (orb d))) = S4 fun a b c d => M a b c d * DD m a b c d
    refine (sum22 ..).trans (S2c fun a ha b hb => (sum22 ..).trans (S2c fun c hc d hd => ?_))
    --> a : ℕ;  ha : a < nM;  b : ℕ;  hb : b < nM;  c : ℕ;  hc : c < nM;  d : ℕ;  hd : d < nM
    --> ⊢ ∑ a_1 ∈ range 2, ∑ b_1 ∈ range 2, (fun a b c d => M a b c d * inner ℝ (an2 ψ a_1 b_1 (orb a) (orb b)) (an2 ψ a_1 b_1 (orb c) (orb d))) a b c d = M a b c d * DD m a b c d
    simp only [DD, mul_sum]; refine sc fun s hs => sc fun t ht => ?_
    --> s : ℕ;  hs : s < 2;  t : ℕ;  ht : t < 2
    --> ⊢ M a b c d * inner ℝ (an2 ψ s t (orb a) (orb b)) (an2 ψ s t (orb c) (orb d)) = M a b c d * m.Γ (a * 2 + s) (b * 2 + t) (c * 2 + s) (d * 2 + t)
    rw [h2 _ (by omega) _ (by omega) _ (by omega) _ (by omega) (by omega) (by omega)]; simp only [dv hs, dv ht, an2, an]
    --> ⊢ M a b c d * inner ℝ ((destroy t (orb b)) ((destroy s (orb a)) (embed 3 ψ))) ((destroy t (orb d)) ((destroy s (orb c)) (embed 3 ψ))) = M a b c d * spinRdm₂ 3 ψ s t (orb a) (orb b) (orb c) (orb d)
    rw [inner_destroy₂ s t hP hψ.trial.rapid (r _) (r _) (r _) (r _)]
  have p := (sum_nonneg fun s _ => sum_inner_nonneg F.L.1 _).trans_eq (a _)
  --> p : 0 ≤ S2 fun a c => (hm a c - gz a c) * GA m a c
  have q := (sum_nonneg fun s _ => sum_nonneg fun t _ => (sum_inner_nonneg F.L.2.1 _).trans_eq (qv_flat _ fun a b => an2 ψ s t (orb a) (orb b))).trans_eq (b _)
  --> q : 0 ≤ S4 fun a b c d => (dc ((a * nM + b) / nM) ((a * nM + b) % nM) ((c * nM + d) / nM) ((c * nM + d) % nM) + dc ((a * nM + b) % nM) ((a * nM + b) / nM) ((c * nM + d) % nM) ((c * nM + d) / nM)) * DD m a b c d
  have q' : 0 ≤ S4 (fun a b c d => dc a b c d * DD m a b c d) + S4 (fun a b c d => dc a b c d * DD m a b c d) := by
    nth_rw 2 [S4s]; rw [S4add]
    --> ⊢ 0 ≤ S4 fun a b c d => dc a b c d * DD m a b c d + dc b a d c * DD m b a d c
    exact q.trans_eq (S2c fun a _ b hb => S2c fun c _ d hd => by simp only [dv hb, dv hd, DD_s m b a d c]; /-> a : ℕ;  x✝¹ : a < nM;  b : ℕ;  hb : b < nM;  c : ℕ;  x✝ : c < nM;  d : ℕ;  hd : d < nM  ⊢ (dc a b c d + dc b a d c) * DD m a b c d = dc a b c d * DD m a b c d + dc b a d c * DD m a b c d -/ ring)
  have z := pqg m F.P
  --> z : 0 ≤ (cz0 + S2 fun a c => gz a c * GA m a c) + S4 fun a b c d => dz a b c d * DD m a b c d
  simp only [BV, a, b]
  --> ⊢ -cz0 ≤ (S2 fun a c => hm a c * GA m a c) + (S4 fun a b c d => bz (a * nM + b) (c * nM + d) * DD m a b c d) / 2
  simp only [S4, S2, dc, sub_mul, sum_sub_distrib, div_mul_eq_mul_div, ← sum_div] at p q' z ⊢
  --> p : 0 ≤ ∑ x ∈ range nM, ∑ x_1 ∈ range nM, hm x x_1 * GA m x x_1 - ∑ x ∈ range nM, ∑ x_1 ∈ range nM, gz x x_1 * GA m x x_1
  --> z : 0 ≤ cz0 + ∑ x ∈ range nM, ∑ x_1 ∈ range nM, gz x x_1 * GA m x x_1 + ∑ x ∈ range nM, ∑ b ∈ range nM, ∑ x_1 ∈ range nM, ∑ x_2 ∈ range nM, dz x b x_1 x_2 * DD m x b x_1 x_2
  --> ⊢ -cz0 ≤ ∑ x ∈ range nM, ∑ x_1 ∈ range nM, hm x x_1 * GA m x x_1 + (∑ x ∈ range nM, ∑ b ∈ range nM, ∑ x_1 ∈ range nM, ∑ x_2 ∈ range nM, bz (x * nM + b) (x_1 * nM + x_2) * DD m x b x_1 x_2) / 2
  linarith
theorem dAB : ‖cA - cB‖ = 7.929 := by
  rw [← sq_eq_sq₀ (norm_nonneg _) (by norm_num), EuclideanSpace.real_norm_sq_eq]; /-> ⊢ ∑ i, (cA - cB).ofLp i ^ 2 = 7.929 ^ 2 -/ simp [cA, cB, ctr, Fin.sum_univ_three]
def nuc0 : List (ℝ × Space) := [(2, cB), (4, cA)]
theorem pot (x : Config 6) : ∑ i, V1 (x i) + ∑ i, ∑ j ∈ Iio i, WF ![x i, x j] + (lower + cz0 + 6*0.222) ≤ (molecule 6 3 nuc0).potential x := by
  have K : PosKernel fun x y : Space => KF ‖x-y‖ := (posKernel_gaussian (by norm_num)).const_mul (by norm_num)
  have := K.onsager x univ ![4,2] ![cA,cB]
  --> this : ∑ i, (∑ a, ![4, 2] a * KF ‖x i - ![cA, cB] a‖ - KF ‖x i - x i‖ / 2) - (∑ a, ∑ b, ![4, 2] a * KF ‖![cA, cB] a - ![cA, cB] b‖ * ![4, 2] b) / 2 ≤ ∑ i, ∑ j < i, KF ‖x i - x j‖
  have k0 : KF 0 = 0.1 := by simp [KF]
  have c : ∑ i : Fin 6, ∑ _j ∈ Iio i, (0.001:ℝ) = 0.015 := by simp [Fin.sum_univ_six]; /-> ⊢ 1e-3 + 2 * 1e-3 + 3 * 1e-3 + 4 * 1e-3 + 5 * 1e-3 = 15e-3 -/ norm_num
  simp only [Fin.sum_univ_two, Matrix.cons_val_zero, Matrix.cons_val_one, sub_self, norm_zero, k0, norm_sub_rev cB cA, dAB, molecule, coulomb, nuclearRepulsion, nuc0,
    List.map, List.sum_cons, List.sum_nil, V1, SF, WF, sum_add_distrib, sum_sub_distrib, c, lower] at this ⊢
  --> this : ∑ x_1, 4 * KF ‖x x_1 - cA‖ + ∑ x_1, 2 * KF ‖x x_1 - cB‖ - ∑ x, 0.1 / 2 - (4 * 0.1 * 4 + 2 * KF 7.929 * 4 + (4 * KF 7.929 * 2 + 2 * 0.1 * 2)) / 2 ≤ ∑ i, ∑ j < i, KF ‖x i - x j‖
  --> ⊢ (long)
  simp only [sum_const, card_univ, Fintype.card_fin, nsmul_eq_mul, KF.eq_1 7.929] at this ⊢
  --> this : … - ↑6 * (0.1 / 2) - (4 * 0.1 * 4 + 2 * (0.1 * rexp (-28e-4 * 7.929 ^ 2)) * 4 + (4 * (0.1 * rexp (-28e-4 * 7.929 ^ 2)) * 2 + 2 * 0.1 * 2)) / 2 ≤ ∑ i, ∑ j < i, KF ‖x i - x j‖
  --> ⊢ (long)
  push_cast at this ⊢; /-> this : … - 6 * (0.1 / 2) - … ≤ ∑ i, ∑ j < i, KF ‖x i - x j‖  ⊢ (long) -/ linarith
theorem low0 (F : AllF) (hP : Pauli 3 ψ) (hψ : Test ψ) (hn : ∫ x, ψ x^2 = 1) : lower ≤ (molecule 6 3 nuc0).energy ψ := by
  have w := (regular_molecule 6 3 nuc0).weight
  --> w : Weight (molecule 6 3 nuc0).potential
  have i1 : ∀ i, Integrable fun x : Config 6 => V1 (x i) * ψ x^2 := fun i => by
    --> i : Fin 6  ⊢ Integrable (fun x => V1 (x i) * ψ x ^ 2) volume
    have : Tempered fun x : Config 6 => SF (x i) := tm_SF.comp (by fun_prop)
    have : Weight fun x : Config 6 => V1 (x i) := (this.weight.sub (by fun_prop)).sub (by fun_prop)
    exact (show ∀ W : Config 6 → ℝ, Weight W → Integrable fun x => W x * ψ x^2 by intros; fun_prop) _ this
  have i2 : ∀ i, ∀ j ∈ Iio i, Integrable fun x : Config 6 => WF ![x i, x j] * ψ x^2 := fun i j h => by
    --> i j : Fin 6;  h : j ∈ Iio i  ⊢ Integrable (fun x => WF ![x i, x j] * ψ x ^ 2) volume
    have : Weight fun x : Config 6 => WF ![x i, x j] := by
      simpa only [WF, Matrix.cons_val_zero, Matrix.cons_val_one] using w_WF (mem_Iio.1 h).ne'
    exact (show ∀ W : Config 6 → ℝ, Weight W → Integrable fun x => W x * ψ x^2 by intros; fun_prop) _ this
  have j1 := integrable_finsetSum univ fun i _ => i1 i
  --> j1 : Integrable (fun a => ∑ i, V1 (a i) * ψ a ^ 2) volume
  have j3 := fun i => integrable_finsetSum _ (i2 i)
  --> j3 : ∀ (i : Fin 6), Integrable (fun a => ∑ i_1 < i, WF ![a i, a i_1] * ψ a ^ 2) volume
  have j2 := integrable_finsetSum univ fun i _ => j3 i
  --> j2 : Integrable (fun a => ∑ i, ∑ i_1 < i, WF ![a i, a i_1] * ψ a ^ 2) volume
  have j4 : Integrable fun x => (lower + cz0 + 6*0.222) * ψ x^2 := by fun_prop
  have p := integral_mono (g := fun x => (molecule 6 3 nuc0).potential x * ψ x^2) ((j1.fun_add j2).fun_add j4) (by fun_prop) fun x => by
    --> x : Fin 6 → Space
    --> ⊢ ∑ i, V1 (x i) * ψ x ^ 2 + ∑ i, ∑ i_1 < i, WF ![x i, x i_1] * ψ x ^ 2 + (lower + cz0 + 6 * 0.222) * ψ x ^ 2 ≤ (fun x => (molecule 6 3 nuc0).potential x * ψ x ^ 2) x
    simp only [← sum_mul, ← add_mul]; /-> ⊢ (∑ i, V1 (x i) + ∑ i, ∑ i_1 < i, WF ![x i, x i_1] + (lower + cz0 + 6 * 0.222)) * ψ x ^ 2 ≤ … -/ exact mul_le_mul_of_nonneg_right (pot x) (sq_nonneg _)
  --> p : ∫ (x : Fin 6 → Space), ∑ i, V1 (x i) * ψ x ^ 2 + ∑ i, ∑ i_1 < i, WF ![x i, x i_1] * ψ x ^ 2 + (lower + cz0 + 6 * 0.222) * ψ x ^ 2 ∂volume ≤ ∫ (x : Fin 6 → Space), (molecule 6 3 nuc0).potential x * ψ x ^ 2 ∂volume
  rw [integral_add (j1.fun_add j2) j4, integral_add j1 j2, integral_finsetSum _ fun i _ => i1 i, integral_finsetSum _ fun i _ => j3 i, integral_const_mul, hn] at p
  --> p : ∑ i, ∫ (a : Config 6), V1 (a i) * ψ a ^ 2 ∂volume + ∑ i, ∫ (a : Config 6), ∑ i_1 < i, WF ![a i, a i_1] * ψ a ^ 2 ∂volume + (lower + cz0 + 6 * 0.222) * 1 ≤ …
  simp only [integral_finsetSum _ (i2 _)] at p
  --> p : … + ∑ x, ∑ i < x, ∫ (a : Config 6), WF ![a x, a i] * ψ a ^ 2 ∂volume + (lower + cz0 + 6 * 0.222) * 1 ≤ …
  have v : 2 * ∑ i, ∑ j ∈ Iio i, ∫ x : Config 6, WF ![x i, x j] * ψ x^2 = ∑ s ∈ range 2, ∑ t ∈ range 2, VV ψ s t := by
    unfold VV; rw [← sum_pairs_by_spin]; simp only [mul_sum]
    --> ⊢ ∑ x, ∑ i < x, 2 * ∫ (x_1 : Config 6), WF ![x_1 x, x_1 i] * ψ x_1 ^ 2 = ∑ i, ∑ j < i, ((∫ (x : Config 6), WF ![x i, x j] * ψ x ^ 2) + ∫ (x : Config 6), WF ![x j, x i] * ψ x ^ 2)
    exact sum_congr rfl fun i _ => sum_congr rfl fun j _ => by simp [WF, norm_sub_rev, two_mul]
  have o := add_spins (one_s F hP hψ 0) (one_s F hP hψ 1)
  --> o : ((↑(spinCount 6 3 0) * -0.222 * ∫ (x : Config 6), ψ x ^ 2) + qv (range nM) hm fun p => an ψ 0 (orb p)) + ND ψ 0 + (((↑(spinCount 6 3 1) * -0.222 * ∫ (x : Config 6), ψ x ^ 2) + qv (range nM) hm fun p => an ψ 1 (orb p)) + ND ψ 1) ≤ ∑ i, ((∫ (x : Config 6), gradSqOf i ψ x) / 2 + ∫ (x : Config 6), V1 (x i) * ψ x ^ 2)
  have s := sdp F hP hψ hn
  --> s : -cz0 ≤ (∑ s ∈ range 2, qv (range nM) hm fun p => an ψ s (orb p)) + (∑ s ∈ range 2, ∑ t ∈ range 2, BV ψ s t) / 2
  have t := two_st F hP hψ
  --> t : ∀ (s t : ℕ), BV ψ s t ≤ VV ψ s t + if s = t then 0 else ND ψ s + ND ψ t
  have t0 := t 0 0; have t1 := t 0 1; have t2 := t 1 0; have t3 := t 1 1
  --> t0 : BV ψ 0 0 ≤ VV ψ 0 0 + if 0 = 0 then 0 else ND ψ 0 + ND ψ 0
  --> t1 : BV ψ 0 1 ≤ VV ψ 0 1 + if 0 = 1 then 0 else ND ψ 0 + ND ψ 1
  --> t2 : BV ψ 1 0 ≤ VV ψ 1 0 + if 1 = 0 then 0 else ND ψ 1 + ND ψ 0
  --> t3 : BV ψ 1 1 ≤ VV ψ 1 1 + if 1 = 1 then 0 else ND ψ 1 + ND ψ 1
  rw [energy_eq w hψ.trial]
  --> ⊢ lower ≤ ∑ i, (∫ (x : Config 6), gradSqOf i ψ x) / (2 * (molecule 6 3 nuc0).mass i) + ∫ (x : Fin 6 → Space), (molecule 6 3 nuc0).potential x * ψ x ^ 2
  simp only [s2, hn, sum_add_distrib, show spinCount 6 3 0 = 3 from rfl, show spinCount 6 3 1 = 3 from rfl, show ∀ i, (molecule 6 3 nuc0).mass i = 1 from fun _ => rfl,
    mul_one, if_true, zero_ne_one, one_ne_zero, if_false, Nat.cast_ofNat] at o s v t0 t1 t2 t3 ⊢
  --> o : (3 * -0.222 + …) + ND ψ 0 + ((3 * -0.222 + …) + ND ψ 1) ≤ ∑ x, (∫ (x_1 : Config 6), gradSqOf x ψ x_1) / 2 + ∑ x, ∫ (x_1 : Config 6), V1 (x_1 x) * ψ x_1 ^ 2
  --> s : -cz0 ≤ ((qv (range nM) hm fun p => an ψ 0 (orb p)) + qv (range nM) hm fun p => an ψ 1 (orb p)) + (BV ψ 0 0 + BV ψ 1 0 + (BV ψ 0 1 + BV ψ 1 1)) / 2
  --> v : 2 * ∑ i, ∑ j < i, ∫ (x : Config 6), WF ![x i, x j] * ψ x ^ 2 = VV ψ 0 0 + VV ψ 1 0 + (VV ψ 0 1 + VV ψ 1 1)
  --> t0 : BV ψ 0 0 ≤ VV ψ 0 0 + 0;  t1 : BV ψ 0 1 ≤ VV ψ 0 1 + (ND ψ 0 + ND ψ 1)
  --> t2 : BV ψ 1 0 ≤ VV ψ 1 0 + (ND ψ 1 + ND ψ 0);  t3 : BV ψ 1 1 ≤ VV ψ 1 1 + 0
  --> ⊢ lower ≤ ∑ x, (∫ (x_1 : Config 6), gradSqOf x ψ x_1) / 2 + …
  linarith
theorem lowb (F : AllF) : lower ≤ quantity := by
  refine (regular_molecule _ _ _).le_groundEnergy_iff_states.2 fun ψ ⟨a, b, c, d⟩ => ?_
  --> ψ : (Fin 6 → Space) → ℝ;  x✝ : (molecule 6 3 nuclei).IsState ψ;  a : ContDiff ℝ (↑⊤) ψ
  --> b : HasCompactSupport ψ;  c : (molecule 6 3 nuclei).Allowed ψ;  d : ∫ (x : Fin 6 → Space), ψ x ^ 2 = 1
  --> ⊢ lower ≤ (molecule 6 3 nuclei).energy ψ
  let v : Config 6 := fun _ => ctr 2.643
  refine (low0 (ψ := fun x => ψ (x+v)) F (fun i j h k x => c i j h k (x+v)) ⟨a.comp (by fun_prop), b.comp_homeomorph (Homeomorph.addRight v)⟩
    ((integral_add_right_eq_self (fun x => ψ x^2) v).trans d)).trans_eq ?_
  --> ⊢ ((molecule 6 3 nuc0).energy fun x => ψ (x + v)) = (molecule 6 3 nuclei).energy ψ
  refine .trans ?_ (integral_add_right_eq_self _ v)
  --> ⊢ … = ∫ (x : Config 6), kinetic (molecule 6 3 nuclei).mass ψ (x + v) + (molecule 6 3 nuclei).potential (x + v) * ψ (x + v) ^ 2 ∂volume
  have n : nuclei = [(2, cB + ctr 2.643), (4, cA + ctr 2.643)] := by
    simp only [nuclei, List.cons.injEq, Prod.mk.injEq, true_and, and_true]
    --> ⊢ !₂[0, 0, -5.286] = cB + ctr 2.643 ∧ !₂[0, 0, 2.643] = cA + ctr 2.643
    constructor <;> ext i <;> fin_cases i <;> norm_num [cA, cB, ctr]
  unfold Particles.energy; congr 1; ext x
  --> x : Fin 6 → Space
  --> ⊢ kinetic (molecule 6 3 nuc0).mass (fun x => ψ (x + v)) x + (molecule 6 3 nuc0).potential x * (fun x => ψ (x + v)) x ^ 2 = …
  simp [kinetic, fderiv_comp_add_right, molecule, n, nuc0, coulomb, nuclearRepulsion, v]
end HB
end
end

-- Module Up
def Up.Facts : Prop :=
  (∀ «k» : ℕ, «k» < Numerics.«nT» → ((Numerics.psd (6 : ℕ) fun «i» «j» : ℕ => ((Numerics.«eA» «k» «i» «j») - (if («i» = «j») then (0.0000001 : ℝ) else (0 : ℝ)))) ∧ (∀ «i» : ℕ, «i» < (6 : ℕ) → (∀ «j» : ℕ, «j» < (6 : ℕ) → ((Numerics.«eA» «k» «i» «j») = (Numerics.«eA» «k» «j» «i»)))))) ∧
  (((∑ «k» ∈ Finset.range Numerics.«nT», (Numerics.«erow2» «k»))) < (0 : ℝ)) ∧
  True
section
noncomputable section
namespace HB
open QM Numerics Finset Real
open ECG
def es (i k : ℕ) : ℝ := if k = 2 then esz i else 0
def eg (k : ℕ) : Config 6 → ℝ := gauss (square 6 (eA k)) (points 6 es)
theorem avi_ok {u : ℝ} (h : 0 < u) (d) : avi u d = qm_avg_inv u (d^2) := by
  unfold avi qm_avg_inv rp; rw [sqrt_mul pi_pos.le]; split_ifs with c
  --> c : |d| < 1e-9  ⊢ 2 / √π / √u * boys 0 (d ^ 2 / u) = 2 / (√π * √u) * boys 0 (d ^ 2 / u)
  · ring
  --> c : ¬|d| < 1e-9  ⊢ erf (d / √u) / d = 2 / (√π * √u) * boys 0 (d ^ 2 / u)
  · have n : d ≠ 0 := by rintro rfl; /-> c : ¬|0| < 1e-9  ⊢ False -/ norm_num at c
    have := (softCoulomb_eq_boys (1/√u) d).symm.trans (softCoulomb_eq_erf _ n)
    --> this : 2 * (1 / √u) / √π * boys 0 ((1 / √u) ^ 2 * d ^ 2) = erf (1 / √u * d) / d
    rw [div_pow, sq_sqrt h.le, one_pow, one_div_mul_eq_div, one_div_mul_eq_div] at this
    --> this : 2 * (1 / √u) / √π * boys 0 (d ^ 2 / u) = erf (d / √u) / d
    rw [← this]; /-> ⊢ 2 * (1 / √u) / √π * boys 0 (d ^ 2 / u) = 2 / (√π * √u) * boys 0 (d ^ 2 / u) -/ ring
theorem dnu : nuclearRepulsion nuclei = 8/7.929 := by
  have : ‖(!₂[0,0,-5.286] - !₂[0,0,2.643] : Space)‖ = 7.929 := by
    rw [← sq_eq_sq₀ (norm_nonneg _) (by norm_num), EuclideanSpace.real_norm_sq_eq]; simp [Fin.sum_univ_three]; /-> ⊢ (-5.286 - 2.643) ^ 2 = 7.929 ^ 2 -/ norm_num
  simp only [nuclei, nuclearRepulsion, List.map, this]; /-> ⊢ [2 * 4 / 7.929].sum + ([].sum + 0) = 8 / 7.929 -/ norm_num
theorem sIio (i : Fin 6) (f : ℕ → ℝ) : ∑ j ∈ Iio i, f j = ∑ j ∈ range i, f j := by
  rw [← Nat.Iio_eq_range, ← Fin.map_valEmbedding_Iio, sum_map]; /-> ⊢ ∑ j < i, f ↑j = ∑ x < i, f (Fin.valEmbedding x) -/ rfl
theorem eel_ok {k l} (hA : (square 6 (eA k)).PosDef) (hl : (square 6 (eA l)).PosDef) (p) : eel k l p =
    form (molecule 6 3 nuclei) (eg k) (fun x => eg l (x ∘ (spinPerm 6 3 p).symm)) - eU * ∫ x, eg k x * eg l (x ∘ (spinPerm 6 3 p).symm) := by
  obtain ⟨hB, e⟩ := permute_tables hl (σ := spinPerm 6 3 p) (q := pq p) (spinPerm_val p) es
  --> hB : (square 6 fun i j => eA l (pq p i) (pq p j)).PosDef
  --> e : ∀ (x : Fin 6 → Space), gauss (square 6 (eA l)) (points 6 es) (x ∘ ⇑(Equiv.symm (spinPerm 6 3 p))) = gauss (square 6 fun i j => eA l (pq p i) (pq p j)) (points 6 fun i => es (pq p i)) x
  simp only [eg, e]
  --> ⊢ eel k l p = (form (molecule 6 3 nuclei) (gauss (square 6 (eA k)) (points 6 es)) fun x => gauss (square 6 fun i j => eA l (pq p i) (pq p j)) (points 6 fun i => es (pq p i)) x) - eU * ∫ (x : Config 6), gauss (square 6 (eA k)) (points 6 es) x * gauss (square 6 fun i j => eA l (pq p i) (pq p j)) (points 6 fun i => es (pq p i)) x
  rw [form_gauss (regular_molecule _ _ _).weight hA hB, integral_gauss_mul hA hB]
  unfold eel; extract_lets A0 A1 A2 A3 A4 A5 A6 v m w
  --> A0 A1 A2 A3 A4 A5 A6 : ℕ → ℕ → ℝ;  v m w : ℕ → ℝ  ⊢ (long)
  have e1 : A1 = eliminate A0 1 := rfl
  have e2 : A2 = eliminate A0 2 := by rw [eliminate, ← e1]
  have e3 : A3 = eliminate A0 3 := by rw [eliminate, ← e2]
  have e4 : A4 = eliminate A0 4 := by rw [eliminate, ← e3]
  have e5 : A5 = eliminate A0 5 := by rw [eliminate, ← e4]
  have e6 : A6 = eliminate A0 6 := by rw [eliminate, ← e5]
  clear_value A6 A5 A4 A3 A2 A1
  obtain ⟨a, b, c, d⟩ := of_tables hA hB es (fun i => es (pq p i)) A0 A6 (fun i k => if k = 2 then m i else 0) rfl e6 (by
    --> ⊢ (fun i k => if k = 2 then m i else 0) = fun i k_1 => ∑ j ∈ range 6, A6 i j * ∑ l_1 ∈ range 6, (eA k j l_1 * es l_1 k_1 + eA l (pq p j) (pq p l_1) * es (pq p l_1) k_1)
    ext i k; /-> hA : (square 6 (eA k✝)).PosDef;  i : ℕ  ⊢ (if k = 2 then m i else 0) = ∑ j ∈ range 6, A6 i j * ∑ l_1 ∈ range 6, (eA k✝ j l_1 * es l_1 k + eA l (pq p j) (pq p l_1) * es (pq p l_1) k) -/ by_cases h : k = 2 <;> simp [es, h, m, v])
  --> a : (square 6 (eA k) + square 6 fun i j => eA l (pq p i) (pq p j))⁻¹ = square 6 A6
  --> b : centre (square 6 (eA k)) (square 6 fun i j => eA l (pq p i) (pq p j)) (points 6 es) (points 6 fun i => es (pq p i)) = points 6 fun i k => if k = 2 then m i else 0
  --> c : overlap (square 6 (eA k)) (square 6 fun i j => eA l (pq p i) (pq p j)) (points 6 es) (points 6 fun i => es (pq p i)) = rexp (∑ i ∈ range 6, ∑ k_1 ∈ range 3, (es i k_1 - es (pq p i) k_1) * ∑ j ∈ range 6, eA k i j * ((if k_1 = 2 then m j else 0) - es j k_1)) * √(π ^ 6 / ∏ k ∈ range 6, eliminate A0 k k k) ^ 3
  --> d : ∀ (i : Fin 6), kineticRatio (square 6 (eA k)) (square 6 fun i j => eA l (pq p i) (pq p j)) (points 6 es) (points 6 fun i => es (pq p i)) i = 3 * ∑ j ∈ range 6, eA k (↑i) j * ∑ l_1 ∈ range 6, A6 j l_1 * eA l (pq p ↑i) (pq p l_1) - 2 * ∑ k_1 ∈ range 3, (∑ j ∈ range 6, eA k (↑i) j * ((if k_1 = 2 then m j else 0) - es j k_1)) ^ 2
  --> ⊢ (long)
  clear_value m
  have K : (square 6 A6).PosDef := a ▸ (hA.add hB).inv
  have s3 : ∀ f : ℕ → ℝ, ∑ k ∈ range 3, f k = f 0 + f 1 + f 2 := by simp [sum_range_succ]
  rw [a, b, avg_molecule K, dnu, mul_comm eU, ← mul_sub, c, ← add_assoc, add_sub_assoc]
  refine congrArg₂ _ (congrArg₂ _ ?_ ?_) (congrArg (· + _) (congrArg₂ _ ?_ ?_))
  --> ⊢ rexp (∑ i ∈ range 6, (esz i - esz (pq p i)) * w i) = rexp (∑ i ∈ range 6, ∑ k_1 ∈ range 3, (es i k_1 - es (pq p i) k_1) * ∑ j ∈ range 6, eA k i j * ((if k_1 = 2 then m j else 0) - es j k_1))
  · simp [s3, es, w]
  --> ⊢ √(π ^ 6 / (A0 0 0 * A1 1 1 * A2 2 2 * A3 3 3 * A4 4 4 * A5 5 5)) ^ 3 = √(π ^ 6 / ∏ k ∈ range 6, eliminate A0 k k k) ^ 3
  · simp only [prod_range_succ, prod_range_zero, one_mul, ← e1, ← e2, ← e3, ← e4, ← e5]; /-> ⊢ … = √(π ^ 6 / (eliminate A0 0 0 0 * A1 1 1 * A2 2 2 * A3 3 3 * A4 4 4 * A5 5 5)) ^ 3 -/ rfl
  --> ⊢ ∑ i ∈ range 6, ((3 * ∑ j ∈ range 6, if eA k i j = 0 then 0 else eA k i j * ∑ n ∈ range 6, A6 j n * eA l (pq p i) (pq p n)) - 2 * w i ^ 2) = ∑ i, kineticRatio (square 6 (eA k)) … (points 6 es) (points 6 fun i => es (pq p i)) i / (molecule 6 3 nuclei).mass i
  · rw [sum_range]; refine sum_congr rfl fun i _ => ?_
    --> i : Fin 6;  x✝ : i ∈ univ
    --> ⊢ (3 * ∑ j ∈ range 6, if eA k (↑i) j = 0 then 0 else eA k (↑i) j * ∑ n ∈ range 6, A6 j n * eA l (pq p ↑i) (pq p n)) - 2 * w ↑i ^ 2 = …
    have z : ∀ a b : ℝ, (if a = 0 then 0 else a*b) = a*b := by simp +contextual
    rw [d]; /-> ⊢ … = (3 * ∑ j ∈ range 6, eA k (↑i) j * ∑ l_1 ∈ range 6, A6 j l_1 * eA l (pq p ↑i) (pq p l_1) - 2 * ∑ k_1 ∈ range 3, (∑ j ∈ range 6, eA k (↑i) j * ((if k_1 = 2 then m j else 0) - es j k_1)) ^ 2) / (molecule 6 3 nuclei).mass i -/ simp [s3, es, w, molecule, z]
  · rw [sum_range]; refine sum_congr rfl fun i _ => ?_
    --> i : Fin 6;  x✝ : i ∈ univ  ⊢ (long)
    congr 1
    --> ⊢ ∑ j ∈ range ↑i, avi (A6 ↑i ↑i - A6 (↑i) j - A6 j ↑i + A6 j j) (m ↑i - m j) = ∑ j < i, qm_avg_inv (square 6 A6 i i - square 6 A6 i j - square 6 A6 j i + square 6 A6 j j) (‖points 6 (fun i k => if k = 2 then m i else 0) i - points 6 (fun i k => if k = 2 then m i else 0) j‖ ^ 2)
    · rw [← sIio]; refine sum_congr rfl fun j hj => ?_
      --> j : Fin 6;  hj : j ∈ Iio i  ⊢ avi (A6 ↑i ↑i - A6 ↑i ↑j - A6 ↑j ↑i + A6 ↑j ↑j) (m ↑i - m ↑j) = …
      have := K.dotProduct_mulVec_pos (x := Pi.single i 1 - Pi.single j 1) (fun h => by simpa [(mem_Iio.1 hj).ne'] using congrFun h i)
      --> this : 0 < star (Pi.single i 1 - Pi.single j 1) ⬝ᵥ (square 6 A6).mulVec (Pi.single i 1 - Pi.single j 1)
      simp [Matrix.mulVec_sub, square] at this
      --> this : A6 ↑i ↑j - A6 ↑j ↑j < A6 ↑i ↑i - A6 ↑j ↑i
      rw [avi_ok (by linarith)]; /-> ⊢ qm_avg_inv … ((m ↑i - m ↑j) ^ 2) = … -/ simp [square, points, EuclideanSpace.real_norm_sq_eq, Fin.sum_univ_three]
    --> ⊢ 2 * avi (A6 ↑i ↑i) (m ↑i + 5.286) + 4 * avi (A6 ↑i ↑i) (m ↑i - 2.643) = (List.map (fun n => n.1 * qm_avg_inv (square 6 A6 i i) (‖points 6 (fun i k => if k = 2 then m i else 0) i - n.2‖ ^ 2)) nuclei).sum
    · have : 0 < A6 i i := K.diag_pos (i := i)
      simp [avi_ok this, nuclei, square, points, EuclideanSpace.real_norm_sq_eq, Fin.sum_univ_three]
theorem avb_le (t u d) : t * avi u d ≤ t * avb t u d := by
  unfold avb
  --> ⊢ t * avi u d ≤ t * if |t| < 1e-12 ∧ 0 < u then if 0 < t then rp / √u else 0 else avi u d
  by_cases h : |t| < 0.000000000001 ∧ 0 < u
  swap
  --> h : ¬(|t| < 1e-12 ∧ 0 < u)
  · rw [if_neg h]
  --> h : |t| < 1e-12 ∧ 0 < u
  have p := h.2
  --> p : 0 < u
  rw [if_pos h, avi_ok p, qm_avg_inv]
  --> ⊢ t * (2 / √(π * u) * boys 0 (d ^ 2 / u)) ≤ t * if 0 < t then rp / √u else 0
  have a := boys_nonneg 0 (d^2/u)
  --> a : 0 ≤ boys 0 (d ^ 2 / u)
  have b : boys 0 (d^2/u) ≤ 1 := by simpa [boys_at_zero] using boys_antitone 0 (show 0 ≤ d^2/u by positivity)
  split_ifs with c
  --> c : 0 < t  ⊢ t * (2 / √(π * u) * boys 0 (d ^ 2 / u)) ≤ t * (rp / √u)
  · rw [rp, div_div, ← sqrt_mul pi_pos.le]
    --> ⊢ t * (2 / √(π * u) * boys 0 (d ^ 2 / u)) ≤ t * (2 / √(π * u))
    exact mul_le_mul_of_nonneg_left (mul_le_of_le_one_right (by positivity) b) c.le
  --> c : ¬0 < t  ⊢ t * (2 / √(π * u) * boys 0 (d ^ 2 / u)) ≤ t * 0
  · exact mul_le_mul_of_nonpos_left (by positivity) (not_lt.1 c)
theorem eel_aux (s S K c : ℝ) (a b : ℕ → ℕ → ℝ) (u v w : ℕ → ℝ) :
    s * (S * (K + ∑ i ∈ range 6, (∑ j ∈ range i, avi (a i j) (b i j) - (2 * avi (u i) (v i) + 4 * avi (u i) (w i))) + c)) ≤
    (s*S) * (K + ∑ i ∈ range 6, (∑ j ∈ range i, avb (s*S) (a i j) (b i j) - (2 * avb (-(s*S)) (u i) (v i) + 4 * avb (-(s*S)) (u i) (w i))) + c) := by
  rw [← mul_assoc]; generalize s*S = t
  --> t : ℝ
  --> ⊢ t * … ≤ t * (K + ∑ i ∈ range 6, (∑ j ∈ range i, avb t (a i j) (b i j) - (2 * avb (-t) (u i) (v i) + 4 * avb (-t) (u i) (w i))) + c)
  simp only [mul_add, mul_sum, mul_sub, add_le_add_iff_left, add_le_add_iff_right]
  --> ⊢ ∑ x ∈ range 6, (∑ i ∈ range x, t * avi (a x i) (b x i) - (t * (2 * avi (u x) (v x)) + t * (4 * avi (u x) (w x)))) ≤ ∑ x ∈ range 6, (∑ i ∈ range x, t * avb t (a x i) (b x i) - (t * (2 * avb (-t) (u x) (v x)) + t * (4 * avb (-t) (u x) (w x))))
  refine sum_le_sum fun i _ => sub_le_sub (sum_le_sum fun j _ => avb_le ..) ?_
  --> i : ℕ;  x✝ : i ∈ range 6
  --> ⊢ t * (2 * avb (-t) (u i) (v i)) + t * (4 * avb (-t) (u i) (w i)) ≤ t * (2 * avi (u i) (v i)) + t * (4 * avi (u i) (w i))
  linarith [avb_le (-t) (u i) (v i), avb_le (-t) (u i) (w i)]
theorem eel_le (k l p s) : s * eel k l p ≤ eel2 k l p s := by
  unfold eel eel2; extract_lets
  --> A0✝ A1✝ A2✝ A3✝ A4✝ A5✝ A6✝ : ℕ → ℕ → ℝ;  v✝ m✝ w✝ : ℕ → ℝ  ⊢ (long)
  exact eel_aux ..
theorem erow_le (k) : erow k ≤ erow2 k := by
  have : ∀ l, ec k * eh k l * ec l ≤ eh2 k l := fun l => by
    --> l : ℕ  ⊢ ec k * eh k l * ec l ≤ eh2 k l
    rw [eh, mul_sum, sum_mul]; /-> ⊢ ∑ i ∈ range 36, ec k * (qm_perm_sign 6 3 i * eel k l i) * ec l ≤ eh2 k l -/ exact sum_le_sum fun p _ => le_trans (le_of_eq (by ring)) (eel_le ..)
  exact add_le_add (this k) (mul_le_mul_of_nonneg_left (sum_le_sum fun l _ => this l) zero_le_two)
theorem upb (H : Up.Facts) : quantity < eU := by
  have R := regular_molecule 6 3 nuclei
  --> R : Regular (molecule 6 3 nuclei)
  have P : ∀ k < nT, (square 6 (eA k)).PosDef := fun k h => posDef_square (by norm_num) (H.1 k h).2 (H.1 k h).1
  have T : ∀ k < nT, Trial (eg k) := fun k h => trial_gauss (P k h) _
  have F := R.isL2Form.shift eU
  --> F : IsForm (Admits (molecule 6 3 nuclei).Allowed) fun f g => form (molecule 6 3 nuclei) f g - eU * ∫ (x : Config 6), f x * g x
  have D : ∀ k < nT, Admits (Pauli 3) (antisym 3 (eg k)) := fun k h => (smoothable_pauli 3).admits (trial_antisym 3 (T k h)) (pauli_antisym _ _)
  have n : qm_perms 6 3 = 36 := by simp [qm_perms, qm_choices]
  have E : ∀ k < nT, ∀ l < nT, form (molecule 6 3 nuclei) (antisym 3 (eg k)) (antisym 3 (eg l)) - eU * ∫ x, antisym 3 (eg k) x * antisym 3 (eg l) x = 36 * eh k l := fun k h l g => by
    --> k : ℕ;  h : k < nT;  l : ℕ;  g : l < nT
    --> ⊢ form (molecule 6 3 nuclei) (antisym 3 (eg k)) (antisym 3 (eg l)) - eU * ∫ (x : Config 6), antisym 3 (eg k) x * antisym 3 (eg l) x = 36 * eh k l
    rw [form_antisym R.weight (fun _ _ => rfl) (fun _ _ => molecule_potential_comp ..) (T k h) (T l g), integral_antisym (T k h).memLp (T l g).memLp, n]
    --> ⊢ (↑36 * ∑ p ∈ range 36, qm_perm_sign 6 3 p * form (molecule 6 3 nuclei) (eg k) fun x => eg l (x ∘ ⇑(Equiv.symm (spinPerm 6 3 p)))) - eU * (↑36 * ∑ p ∈ range 36, qm_perm_sign 6 3 p * ∫ (x : Config 6), eg k x * eg l (x ∘ ⇑(Equiv.symm (spinPerm 6 3 p)))) = 36 * eh k l
    simp only [eh, eel_ok (P k h) (P l g), mul_sum, ← sum_sub_distrib]; exact sc fun _ _ => by push_cast; /-> x✝ : x✝¹ < 36  ⊢ (long) -/ ring
  have a := F.expand D ec ec
  --> a : form (molecule 6 3 nuclei) (∑ i ∈ range nT, ec i • antisym 3 (eg i)) (∑ i ∈ range nT, ec i • antisym 3 (eg i)) - eU * ∫ (x : Config 6), (∑ i ∈ range nT, ec i • antisym 3 (eg i)) x * (∑ i ∈ range nT, ec i • antisym 3 (eg i)) x = ∑ i ∈ range nT, ∑ j ∈ range nT, ec i * (form (molecule 6 3 nuclei) (antisym 3 (eg i)) (antisym 3 (eg j)) - eU * ∫ (x : Config 6), antisym 3 (eg i) x * antisym 3 (eg j) x) * ec j
  have b := (sum_le_sum fun k _ => erow_le k).trans_lt H.2.1
  --> b : ∑ i ∈ range nT, erow i < 0
  unfold erow at b
  --> b : ∑ i ∈ range nT, (ec i * eh i i * ec i + 2 * ∑ l ∈ range i, ec i * eh i l * ec l) < 0
  rw [tri nT (fun k l => ec k * eh k l * ec l) fun k h l g => by
    --> k : ℕ;  h : k < nT;  l : ℕ;  g : l < nT  ⊢ ec k * eh k l * ec l = ec l * eh l k * ec k
    have := F.symm _ _ (D k h) (D l g); rw [E k h l g, E l g k h] at this; linear_combination ec k * ec l / 36 * this] at b
  --> b : ∑ i ∈ range nT, ∑ j ∈ range nT, ec i * eh i j * ec j < 0
  have c := a.trans (sc fun k h => sc (g := fun l => 36 * (ec k * eh k l * ec l)) fun l g => by rw [E k h l g]; /-> k : ℕ;  h : k < nT;  l : ℕ;  g : l < nT  ⊢ ec k * (36 * eh k l) * ec l = 36 * (ec k * eh k l * ec l) -/ ring)
  --> c : form (molecule 6 3 nuclei) (∑ i ∈ range nT, ec i • antisym 3 (eg i)) (∑ i ∈ range nT, ec i • antisym 3 (eg i)) - eU * ∫ (x : Config 6), (∑ i ∈ range nT, ec i • antisym 3 (eg i)) x * (∑ i ∈ range nT, ec i • antisym 3 (eg i)) x = ∑ i ∈ range nT, ∑ i_1 ∈ range nT, 36 * (ec i * eh i i_1 * ec i_1)
  simp only [← mul_sum, form_self, ← sq] at c
  --> c : (molecule 6 3 nuclei).energy … - eU * ∫ (x : Config 6), … ^ 2 = 36 * ∑ i ∈ range nT, ∑ i_1 ∈ range nT, ec i * eh i i_1 * ec i_1
  exact R.groundEnergy_lt (F.1.sum (s := range nT) (fun k h => D k (mem_range.1 h)) ec) (by linarith)
end HB
end
end

-- Module Main
def Main.Facts : Prop :=
  (((-(17.603874 : ℝ)) ≤ ((Numerics.«lower»))) ∧ ((Numerics.«eU») ≤ (-(17.568017 : ℝ)))) ∧
  True
theorem Facts.Two (h : _root_.Facts) : Two.Facts :=
  ⟨h.1, h.2.1, trivial⟩
theorem Facts.TwoB (h : _root_.Facts) : TwoB.Facts :=
  ⟨h.2.2.1, h.2.2.2.1, h.2.2.2.2.1, trivial⟩
theorem Facts.Grid (h : _root_.Facts) : Grid.Facts :=
  ⟨h.2.2.2.2.2.1, h.2.2.2.2.2.2.1, h.2.2.2.2.2.2.2.1, h.2.2.2.2.2.2.2.2.1, trivial⟩
theorem Facts.One (h : _root_.Facts) : One.Facts :=
  ⟨h.2.2.2.2.2.2.2.2.2.1, trivial⟩
theorem Facts.OneB (h : _root_.Facts) : OneB.Facts :=
  ⟨h.2.2.2.2.2.2.2.2.2.2.1, h.2.2.2.2.2.2.2.2.2.2.2.1, h.2.2.2.2.2.2.2.2.2.2.2.2.1, h.2.2.2.2.2.2.2.2.2.2.2.2.2.1, h.2.2.2.2.2.2.2.2.2.2.2.2.2.2.1, h.2.2.2.2.2.2.2.2.2.2.2.2.2.2.2.1, trivial⟩
theorem Facts.TwoC (h : _root_.Facts) : TwoC.Facts :=
  ⟨h.2.2.2.2.2.2.2.2.2.2.2.2.2.2.2.2.1, h.2.2.2.2.2.2.2.2.2.2.2.2.2.2.2.2.2.1, h.2.2.2.2.2.2.2.2.2.2.2.2.2.2.2.2.2.2.1, trivial⟩
theorem Facts.Baz (h : _root_.Facts) : Baz.Facts := …  -- left out, as it's much like another proof
theorem Facts.Pqg (h : _root_.Facts) : Pqg.Facts := …  -- left out, as it's much like another proof
theorem Facts.Low (h : _root_.Facts) : Low.Facts :=
  ⟨h.2.2.2.2.2.2.2.2.2.2.2.2.2.2.2.2.2.2.2.2.2.2.2.2.2.1, h.2.2.2.2.2.2.2.2.2.2.2.2.2.2.2.2.2.2.2.2.2.2.2.2.2.2.1, trivial⟩
theorem Facts.Up (h : _root_.Facts) : Up.Facts :=
  ⟨h.2.2.2.2.2.2.2.2.2.2.2.2.2.2.2.2.2.2.2.2.2.2.2.2.2.2.2.1, h.2.2.2.2.2.2.2.2.2.2.2.2.2.2.2.2.2.2.2.2.2.2.2.2.2.2.2.2.1, trivial⟩
theorem Facts.Main (h : _root_.Facts) : Main.Facts :=
  ⟨h.2.2.2.2.2.2.2.2.2.2.2.2.2.2.2.2.2.2.2.2.2.2.2.2.2.2.2.2.2.1, trivial⟩
section
theorem main : Facts → Claim (-17.603874) ∧ ¬Claim (-17.568017) := fun h =>
  ⟨h.Main.1.1.trans (HB.lowb ⟨h.Grid, h.One, h.OneB, h.Two, h.TwoB, h.TwoC, h.Baz, h.Pqg, h.Low⟩),
    not_le.2 ((HB.upb h.Up).trans_le h.Main.1.2)⟩
end
```
